# BeLiC⁻ with a positron: bounds proved in Lean

## Problem

I want rigorous lower and upper bounds on the lowest energy, in hartree, of one positron together with the cluster BeLiC⁻. The lowest energy is the infimum of the spectrum, whether or not the particles stay together. The nuclei are fixed. The Hamiltonian is the nonrelativistic Coulomb one for point charges, with no other interaction. Energies include the repulsion of the fixed nuclei. The Lean file below gives their positions in bohr, and the masses in electron masses. Any total spin is allowed: the file shares identical particles evenly among their spin projections, which loses no energy level.

## Result

The exact value is between -64.268 and -59.9268. The bounds differ by 6.8% of the size of the lower one.

## The claim in Lean 4

```lean
import Mathlib

open MeasureTheory

abbrev Space := EuclideanSpace ℝ (Fin 3)

/-- `N` quantum particles: their masses, their potential energy, and a condition on their wave function. -/
structure Particles (N : ℕ) where
  mass : Fin N → ℝ
  potential : (Fin N → Space) → ℝ
  Allowed : ((Fin N → Space) → ℝ) → Prop

def Particles.IsState {N : ℕ} (S : Particles N) (ψ : (Fin N → Space) → ℝ) : Prop :=
  ContDiff ℝ (⊤ : ℕ∞) ψ ∧ HasCompactSupport ψ ∧ S.Allowed ψ ∧ ∫ x, ψ x ^ 2 = 1

noncomputable def kinetic {N : ℕ} (mass : Fin N → ℝ) (ψ : (Fin N → Space) → ℝ)
    (x : Fin N → Space) : ℝ :=
  ∑ i, ∑ k, fderiv ℝ ψ x (Pi.single i (EuclideanSpace.single k 1)) ^ 2 / (2 * mass i)

noncomputable def Particles.energy {N : ℕ} (S : Particles N) (ψ : (Fin N → Space) → ℝ) : ℝ :=
  ∫ x, (kinetic S.mass ψ x + S.potential x * ψ x ^ 2)

noncomputable def Particles.groundEnergy {N : ℕ} (S : Particles N) : ℝ :=
  sInf (S.energy '' {ψ | S.IsState ψ})

/-- The Pauli principle for electrons, of which the first `up` have spin up and the rest spin down. -/
def Pauli {N : ℕ} (up : ℕ) (ψ : (Fin N → Space) → ℝ) : Prop :=
  ∀ i j : Fin N, i ≠ j → (i.val < up ↔ j.val < up) → ∀ x, ψ (x ∘ Equiv.swap i j) = -ψ x

/-- The Coulomb energy of electrons at `x`, among nuclei given as (charge, position). -/
noncomputable def coulomb {N : ℕ} (nuclei : List (ℝ × Space)) (x : Fin N → Space) : ℝ :=
  ∑ i, ((∑ j ∈ Finset.Iio i, 1 / ‖x i - x j‖) - (nuclei.map fun n => n.1 / ‖x i - n.2‖).sum)

/-- The Coulomb repulsion of the nuclei, with each pair counted once. -/
noncomputable def nuclearRepulsion : List (ℝ × Space) → ℝ
  | [] => 0
  | n :: rest => (rest.map fun m => n.1 * m.1 / ‖n.2 - m.2‖).sum + nuclearRepulsion rest

/-- `N` electrons, `up` of them with spin up, among fixed nuclei. -/
noncomputable def molecule (N up : ℕ) (nuclei : List (ℝ × Space)) : Particles N where
  mass _ := 1
  potential x := coulomb nuclei x + nuclearRepulsion nuclei
  Allowed := Pauli up

/-- The same particles, with a further condition on their wave function. -/
def Particles.restrict {N : ℕ} (S : Particles N) (P : ((Fin N → Space) → ℝ) → Prop) : Particles N :=
  { S with Allowed := fun ψ => S.Allowed ψ ∧ P ψ }

/-- The same particles, with `V` added to their potential energy. -/
def Particles.perturb {N : ℕ} (S : Particles N) (V : (Fin N → Space) → ℝ) : Particles N :=
  { S with potential := fun x => S.potential x + V x }

/-- The energy levels, by the min-max principle. They are counted from 0, with multiplicity. -/
noncomputable def Particles.level {N : ℕ} (S : Particles N) (k : ℕ) : ℝ :=
  sInf {E | ∃ ψ : Fin (k + 1) → (Fin N → Space) → ℝ, ∀ c : Fin (k + 1) → ℝ, ∑ a, c a ^ 2 = 1 →
    S.IsState (∑ a, c a • ψ a) ∧ S.energy (∑ a, c a • ψ a) ≤ E}

noncomputable def mean {N : ℕ} (f ψ : (Fin N → Space) → ℝ) : ℝ :=
  ∫ x, f x * ψ x ^ 2

/-- The value of `A` in the ground state, or its least value if there are several: the lower limit of
`A ψ` as the energy of `ψ` tends to the lowest. -/
noncomputable def Particles.groundValue {N : ℕ} (S : Particles N) (A : ((Fin N → Space) → ℝ) → ℝ) : ℝ :=
  sSup {a | ∃ ε > 0, ∀ ψ, S.IsState ψ → S.energy ψ ≤ S.groundEnergy + ε → a ≤ A ψ}

/-- Moving point charges, among any fixed nuclei. Particles with the same label are identical and have
the same spin projection. They are bosons if that label is in `bosons`, and otherwise fermions. -/
noncomputable def moving (N : ℕ) (mass charge : Fin N → ℝ) (label : Fin N → ℕ) (bosons : List ℕ)
    (fixed : List (ℝ × Space)) : Particles N where
  mass := mass
  potential x := (∑ i, ((∑ j ∈ Finset.Iio i, charge i * charge j / ‖x i - x j‖) +
    (fixed.map fun n => charge i * n.1 / ‖x i - n.2‖).sum)) + nuclearRepulsion fixed
  Allowed ψ := ∀ i j, i ≠ j → label i = label j →
    ∀ x, ψ (x ∘ Equiv.swap i j) = if label i ∈ bosons then ψ x else -ψ x

noncomputable def nuclei : List (ℝ × Space) :=
  [(3, !₂[-2.885, 1.031, 0]), (6, !₂[0.065, -1.276, 0]), (4, !₂[2.066, 1.141, 0])]

noncomputable def particles : Particles 15 :=
  moving 15
    (mass := ![1, 1, 1, 1, 1, 1, 1, 1, 1, 1, 1, 1, 1, 1, 1])
    (charge := ![-1, -1, -1, -1, -1, -1, -1, -1, -1, -1, -1, -1, -1, -1, 1])
    (label := ![0, 0, 0, 0, 0, 0, 0, 1, 1, 1, 1, 1, 1, 1, 2])
    (bosons := []) (fixed := nuclei)

noncomputable def quantity : ℝ :=
  particles.groundEnergy

def Claim (bound : ℝ) : Prop :=
  bound ≤ quantity
```

## Numerical facts

These assertions were checked in ball arithmetic. The proof assumes them, as the proposition `Facts` about exact real numbers, with their definitions in the namespace `Numerics`. A body of `...` stands for an array in the certificate.

```python
# Left out here: 94 repetitive lines, which define qm_gauss_derivative, qm_gauss_coefficient, qm_boys_down, qm_hermite_coulomb, qm_expansion, qm_product, qm_overlap, qm_slopes, qm_triple, qm_cell, qm_below_gaussian, qm_below_shell and more.

def dsq(X: Real, Y: Real, Z: Real, U: Real, V: Real, W: Real) -> Real:
    return (X - U) ** 2 + (Y - V) ** 2 + (Z - W) ** 2
def cub(A: Real) -> Real:
    return pi32 / (A * sqrt(A))
def mulc(C: Real, A: Real, X: Real, Y: Real, Z: Real, D: Real, B: Real, U: Real, V: Real, W: Real) -> Real:
    return C * D * exp(-(A * B / (A + B)) * dsq(X, Y, Z, U, V, W))
def mulx(A: Real, X: Real, B: Real, U: Real) -> Real:
    return (A * X + B * U) / (A + B)
def ovl(C: Real, A: Real, X: Real, Y: Real, Z: Real, D: Real, B: Real, U: Real, V: Real, W: Real) -> Real:
    return mulc(C, A, X, Y, Z, D, B, U, V, W) * cub(A + B)
def kin(C: Real, A: Real, X: Real, Y: Real, Z: Real, D: Real, B: Real, U: Real, V: Real, W: Real) -> Real:
    M = A * B / (A + B)
    return ovl(C, A, X, Y, Z, D, B, U, V, W) * (M * (3 - 2 * M * dsq(X, Y, Z, U, V, W)))
def kin2(C: Real, A: Real, X: Real, Y: Real, Z: Real, D: Real, B: Real, U: Real, V: Real, W: Real) -> Real:
    M = A * B / (A + B)
    Q = dsq(X, Y, Z, U, V, W)
    return ovl(C, A, X, Y, Z, D, B, U, V, W) * (M ** 2 * (15 - 20 * M * Q + 4 * M ** 2 * Q ** 2))
def twoi(C: Real, A: Real, D: Real, B: Real, Q: Real, E: Real) -> Real:
    T = A * B + E * (A + B)
    return C * D * pi32 * cub(T) * exp(-(E * A * B / T) * Q)
def cvc(C: Real, A: Real, D: Real, B: Real) -> Real:
    return C * D * cub(A + B)
def cva(A: Real, B: Real) -> Real:
    return A * B / (A + B)
def cell0(C: Real, A: Real, H: Real, T: Real) -> Real:
    return C * (1 - 3 * A * H ** 2) if 0 <= C else C * (exp(2 * A * H * T) - 2 * A * H * T)
def kd(i: Nat, j: Nat) -> Real:
    return real(1) if i == j else real(0)
@table(10001)
def mesh(i: Nat) -> Real:
    return 0 if i == 0 else 0 if i == 10000 else exp(real(i) / 30 - 16 if i < 90 else (real(i) - 90) / 900 - 13 if i < 8190 else (real(i) - 8190) / 250 - 4 if i < 9690 else (real(i) - 9690) / 33 + 2)
def pg(C: Real, A: Real, R: Real, T: Real, k: Nat) -> Real:
    return qm_below_gaussian(C, A, 6, R, T, k)
def psh(C: Real, A: Real, R: Real, T: Real, k: Nat) -> Real:
    return qm_below_shell(C, A, 6, R, T, k)
def ppo(C: Real, A: Real, R: Real, T: Real, k: Nat) -> Real:
    return qm_below_poles(C, A, 6, R, T, k)
def att(C: Real, A: Real, X: Real, Y: Real, Z: Real, U: Real, V: Real, W: Real) -> Real:
    return C * (2 * pi / A * boys(0, A * dsq(X, Y, Z, U, V, W)))
def eri(C: Real, A: Real, X: Real, Y: Real, Z: Real, D: Real, B: Real, U: Real, V: Real, W: Real) -> Real:
    return C * D * (2 * pi ** 2 * sqrt(pi / (A + B)) / (A * B) * boys(0, A * B / (A + B) * dsq(X, Y, Z, U, V, W)))
def nZ(c: Nat) -> Real:
    return real(3) if c == 0 else real(6) if c == 1 else real(4)
def nX(c: Nat) -> Real:
    return real(-2.885) if c == 0 else real(0.065) if c == 1 else real(2.066)
def nY(c: Nat) -> Real:
    return real(1.031) if c == 0 else real(-1.276) if c == 1 else real(1.141)
def nrep() -> Real:
    return nZ(0) * nZ(1) / sqrt(dsq(nX(0), nY(0), 0, nX(1), nY(1), 0))+nZ(0) * nZ(2) / sqrt(dsq(nX(0), nY(0), 0, nX(2), nY(2), 0))+nZ(1) * nZ(2) / sqrt(dsq(nX(1), nY(1), 0, nX(2), nY(2), 0))
def NS_() -> Nat: ...
NS = NS_()
def sx_(i: Nat) -> Real: ...
def sy_(i: Nat) -> Real: ...
def sz_(i: Nat) -> Real: ...
@table(NS + 3)
def sx(c: Nat) -> Real:
    return nX(c) if c < 3 else sx_(c)
@table(NS + 3)
def sy(c: Nat) -> Real:
    return nY(c) if c < 3 else sy_(c)
@table(NS + 3)
def sz(c: Nat) -> Real:
    return 0 if c < 3 else sz_(c)

def e_cl(i: Nat) -> Nat: ...
def e_bn_() -> Nat: ...
e_bn = e_bn_()
def e_bl(i: Nat) -> Real: ...
def e_bx(i: Nat) -> Real: ...
def e_by(i: Nat) -> Real: ...
def e_bz(i: Nat) -> Real: ...
@table(e_bn)
def e_ba(i: Nat) -> Real:
    return exp(e_bl(e_cl(i)))
def e_bc(i: Nat) -> Real:
    return 1
def e_nc_() -> Nat: ...
e_nc = e_nc_()
def e_vn_() -> Nat: ...
e_vn = e_vn_()
def e_vc(i: Nat) -> Real: ...
def e_vl(i: Nat) -> Real: ...
@table(e_vn)
def e_va(i: Nat) -> Real:
    return exp(e_vl(i))
def e_vs_(i: Nat) -> Nat: ...
def e_vs(i: Nat) -> Nat:
    return e_vs_(i) % (NS + 3)
@table(e_vn)
def e_vx(i: Nat) -> Real:
    return sx(e_vs(i))
@table(e_vn)
def e_vy(i: Nat) -> Real:
    return sy(e_vs(i))
@table(e_vn)
def e_vz(i: Nat) -> Real:
    return sz(e_vs(i))
def e_ln_() -> Nat: ...
e_ln = e_ln_()
def e_r_() -> Nat: ...
e_r = e_r_()
def e_m_() -> Nat: ...
e_m = e_m_()
def e_nf_() -> Nat: ...
e_nf = e_nf_()
def e_t_() -> Real: ...
e_t = e_t_()
def e_eta_() -> Real: ...
e_eta = e_eta_()
def e_e0_() -> Real: ...
e_e0 = e_e0_()
def e_eps_() -> Real: ...
e_eps = e_eps_()
def e_A(i: Nat, j: Nat) -> Real: ...
def e_L(i: Nat, j: Nat) -> Real: ...
def e_P(i: Nat, j: Nat) -> Real: ...
def e_N(i: Nat, j: Nat) -> Real: ...
def e_wl(i: Nat) -> Real: ...
def e_Fn_() -> Nat: ...
e_Fn = e_Fn_()
def e_Fl(i: Nat) -> Real: ...
def e_Fx(i: Nat) -> Real: ...
def e_Fy(i: Nat) -> Real: ...
def e_Fz(i: Nat) -> Real: ...
@table(e_Fn)
def e_Fa(i: Nat) -> Real:
    return exp(e_Fl(i))
def e_Fc(i: Nat) -> Real:
    return 1
def e_tau1_() -> Real: ...
e_tau1 = e_tau1_()
def e_tau2_() -> Real: ...
e_tau2 = e_tau2_()
e_tau = e_tau1 + e_tau2
def e_K(i: Nat, j: Nat) -> Real: ...
@table(e_Fn)
def e_w(j: Nat) -> Real:
    return exp(e_wl(j))
@table(e_Fn)
def e_dd(j: Nat) -> Real:
    return e_w(j) * e_Fa(j) / cub(e_Fa(j))
def e_d(j: Nat) -> Real:
    return 1
@table(e_Fn + e_bn)
def e_qqc(j: Nat) -> Real:
    return e_Fc(j) if j < e_Fn else e_bc(j - e_Fn)
@table(e_Fn + e_bn)
def e_qqa(j: Nat) -> Real:
    return e_Fa(j) if j < e_Fn else e_ba(j - e_Fn)
@table(e_Fn + e_bn)
def e_qqx(j: Nat) -> Real:
    return e_Fx(j) if j < e_Fn else e_bx(j - e_Fn)
@table(e_Fn + e_bn)
def e_qqy(j: Nat) -> Real:
    return e_Fy(j) if j < e_Fn else e_by(j - e_Fn)
@table(e_Fn + e_bn)
def e_qqz(j: Nat) -> Real:
    return e_Fz(j) if j < e_Fn else e_bz(j - e_Fn)
@table(e_Fn + e_bn, e_Fn + e_bn)
def e_C0(i: Nat, j: Nat) -> Real:
    return eri(e_qqc(i), e_qqa(i), e_qqx(i), e_qqy(i), e_qqz(i), e_qqc(j), e_qqa(j), e_qqx(j), e_qqy(j), e_qqz(j)) if j <= i else 0
def e_C(i: Nat, j: Nat) -> Real:
    return e_C0(i, j) if j <= i else e_C0(j, i)
def e_Hc(j: Nat, i: Nat) -> Real:
    return kd(j, i) if i < e_Fn else -sum(e_K(j, a) * e_A(a, i - e_Fn) for a in range(e_nf))
@table(e_Fn + e_bn, e_bn)
def e_Cs(a: Nat, i: Nat) -> Real:
    return e_C(a, e_Fn + i)
@table(e_Fn + e_bn, e_nf)
def e_AC(a: Nat, k: Nat) -> Real:
    return sum(e_A(k, i) * e_Cs(a, i) for i in range(e_bn))
@table(e_Fn, e_Fn + e_bn)
def e_CH(j: Nat, a: Nat) -> Real:
    return e_C(a, j) - sum(e_K(j, k) * e_AC(a, k) for k in range(e_nf))
@table(e_Fn, e_nf)
def e_AH(j: Nat, k: Nat) -> Real:
    return sum(e_A(k, i) * e_CH(j, e_Fn + i) for i in range(e_bn))
assert 0 < e_eps and e_nf <= e_r and 0 < e_tau1 and 0 < e_tau2 and psd(e_Fn, lambda i, j: (1 / e_dd(i) if i == j else 0) - (1 / (2 * pi * e_tau2) * (e_CH(j, i) - sum(e_K(i, k) * e_AH(j, k) for k in range(e_nf))) + sum(e_K(i, a) * e_K(j, a) for a in range(e_nf))))
@table(e_Fn)
def e_gc(j: Nat) -> Real:
    return -e_w(j)
@table(e_Fn)
def e_ga(j: Nat) -> Real:
    return e_Fa(j)
@table(e_Fn)
def e_gx(j: Nat) -> Real:
    return e_Fx(j)
@table(e_Fn)
def e_gy(j: Nat) -> Real:
    return e_Fy(j)
@table(e_Fn)
def e_gz(j: Nat) -> Real:
    return e_Fz(j)
def e_gN_() -> Nat: ...
e_gN = e_gN_()
def e_gX(i: Nat) -> Real: ...
def e_gY(i: Nat) -> Real: ...
def e_gZ(i: Nat) -> Real: ...
def e_gH(i: Nat) -> Real: ...
def e_gK(i: Nat) -> Nat: ...
def e_gR(i: Nat) -> Real: ...
@table(e_Fn)
def e_gR_(j: Nat) -> Real:
    return abs(e_gR(j))
e_gerr = sum(abs(e_gc(j)) * exp(-e_ga(j) * e_gR_(j) ** 2) for j in range(e_Fn))
@table(e_Fn)
def e_gloX(j: Nat) -> Real:
    return e_gx(j) - e_gR_(j)
@table(e_Fn)
def e_ghiX(j: Nat) -> Real:
    return e_gx(j) + e_gR_(j)
@table(e_Fn)
def e_gloY(j: Nat) -> Real:
    return e_gy(j) - e_gR_(j)
@table(e_Fn)
def e_ghiY(j: Nat) -> Real:
    return e_gy(j) + e_gR_(j)
@table(e_Fn)
def e_gloZ(j: Nat) -> Real:
    return e_gz(j) - e_gR_(j)
@table(e_Fn)
def e_ghiZ(j: Nat) -> Real:
    return e_gz(j) + e_gR_(j)
def e_glow(X: Real, Y: Real, Z: Real, H: Real) -> Real:
    Xp = X + H
    Xm = X - H
    Yp = Y + H
    Ym = Y - H
    Zp = Z + H
    Zm = Z - H
    @table(e_Fn)
    def fr(j: Nat) -> Nat:
        return 1 if Xp < e_gloX(j) or e_ghiX(j) < Xm or Yp < e_gloY(j) or e_ghiY(j) < Ym or Zp < e_gloZ(j) or e_ghiZ(j) < Zm else 0
    @table(e_Fn)
    def ee(j: Nat) -> Real:
        return 0 if fr(j) == 1 else exp(-e_ga(j) * dsq(X, Y, Z, e_gx(j), e_gy(j), e_gz(j)))
    @table(e_Fn)
    def ff(j: Nat) -> Real:
        return 0 if fr(j) == 1 else ee(j) * e_gc(j) * (2 * e_ga(j))
    return sum(0 if fr(j) == 1 else ee(j) * cell0(e_gc(j), e_ga(j), H, abs(X - e_gx(j)) + abs(Y - e_gy(j)) + abs(Z - e_gz(j))) for j in range(e_Fn)) - H * (abs(sum(0 if fr(j) == 1 else ff(j) * (X - e_gx(j)) for j in range(e_Fn))) + abs(sum(0 if fr(j) == 1 else ff(j) * (Y - e_gy(j)) for j in range(e_Fn))) + abs(sum(0 if fr(j) == 1 else ff(j) * (Z - e_gz(j)) for j in range(e_Fn))))
assert all((e_gK(i) != 0 or 0 <= e_tau1 + e_glow(e_gX(i), e_gY(i), e_gZ(i), e_gH(i)) - e_gerr) and (e_gK(i) == 0 or i < e_gK(i) and e_gK(i) + 8 <= e_gN and all(all(all(2 * e_gH(e_gK(i) + 4 * u + 2 * v + t) == e_gH(i) and e_gX(e_gK(i) + 4 * u + 2 * v + t) == e_gX(i) + (2 * real(u) - 1) * e_gH(e_gK(i) + 4 * u + 2 * v + t) and e_gY(e_gK(i) + 4 * u + 2 * v + t) == e_gY(i) + (2 * real(v) - 1) * e_gH(e_gK(i) + 4 * u + 2 * v + t) and e_gZ(e_gK(i) + 4 * u + 2 * v + t) == e_gZ(i) + (2 * real(t) - 1) * e_gH(e_gK(i) + 4 * u + 2 * v + t) for t in range(2)) for v in range(2)) for u in range(2))) for i in range(e_gN))
assert 0 < e_gN and sum(abs(e_gc(j)) * exp(-e_ga(j) * max(0, e_gH(0) - (abs(e_gX(0) - e_gx(j)) + abs(e_gY(0) - e_gy(j)) + abs(e_gZ(0) - e_gz(j)))) ** 2) for j in range(e_Fn)) <= e_tau1
@table(e_vn + e_Fn)
def e_hc(j: Nat) -> Real:
    return e_vc(j) if j < e_vn else e_w(j - e_vn) * e_Fa(j - e_vn)
@table(e_vn + e_Fn)
def e_ha(j: Nat) -> Real:
    return e_va(j) if j < e_vn else e_Fa(j - e_vn)
@table(e_vn + e_Fn)
def e_hx(j: Nat) -> Real:
    return e_vx(j) if j < e_vn else e_Fx(j - e_vn)
@table(e_vn + e_Fn)
def e_hy(j: Nat) -> Real:
    return e_vy(j) if j < e_vn else e_Fy(j - e_vn)
@table(e_vn + e_Fn)
def e_hz(j: Nat) -> Real:
    return e_vz(j) if j < e_vn else e_Fz(j - e_vn)
def e_hN_() -> Nat: ...
e_hN = e_hN_()
def e_hX(i: Nat) -> Real: ...
def e_hY(i: Nat) -> Real: ...
def e_hZ(i: Nat) -> Real: ...
def e_hH(i: Nat) -> Real: ...
def e_hK(i: Nat) -> Nat: ...
def e_hR(i: Nat) -> Real: ...
@table(e_vn + e_Fn)
def e_hR_(j: Nat) -> Real:
    return abs(e_hR(j))
e_herr = sum(abs(e_hc(j)) * exp(-e_ha(j) * e_hR_(j) ** 2) for j in range(e_vn + e_Fn))
@table(e_vn + e_Fn)
def e_hloX(j: Nat) -> Real:
    return e_hx(j) - e_hR_(j)
@table(e_vn + e_Fn)
def e_hhiX(j: Nat) -> Real:
    return e_hx(j) + e_hR_(j)
@table(e_vn + e_Fn)
def e_hloY(j: Nat) -> Real:
    return e_hy(j) - e_hR_(j)
@table(e_vn + e_Fn)
def e_hhiY(j: Nat) -> Real:
    return e_hy(j) + e_hR_(j)
@table(e_vn + e_Fn)
def e_hloZ(j: Nat) -> Real:
    return e_hz(j) - e_hR_(j)
@table(e_vn + e_Fn)
def e_hhiZ(j: Nat) -> Real:
    return e_hz(j) + e_hR_(j)
def e_hlow(X: Real, Y: Real, Z: Real, H: Real) -> Real:
    Xp = X + H
    Xm = X - H
    Yp = Y + H
    Ym = Y - H
    Zp = Z + H
    Zm = Z - H
    @table(e_vn + e_Fn)
    def fr(j: Nat) -> Nat:
        return 1 if Xp < e_hloX(j) or e_hhiX(j) < Xm or Yp < e_hloY(j) or e_hhiY(j) < Ym or Zp < e_hloZ(j) or e_hhiZ(j) < Zm else 0
    @table(e_vn + e_Fn)
    def ee(j: Nat) -> Real:
        return 0 if fr(j) == 1 else exp(-e_ha(j) * dsq(X, Y, Z, e_hx(j), e_hy(j), e_hz(j)))
    @table(e_vn + e_Fn)
    def ff(j: Nat) -> Real:
        return 0 if fr(j) == 1 else ee(j) * e_hc(j) * (2 * e_ha(j))
    return sum(0 if fr(j) == 1 else ee(j) * cell0(e_hc(j), e_ha(j), H, abs(X - e_hx(j)) + abs(Y - e_hy(j)) + abs(Z - e_hz(j))) for j in range(e_vn + e_Fn)) - H * (abs(sum(0 if fr(j) == 1 else ff(j) * (X - e_hx(j)) for j in range(e_vn + e_Fn))) + abs(sum(0 if fr(j) == 1 else ff(j) * (Y - e_hy(j)) for j in range(e_vn + e_Fn))) + abs(sum(0 if fr(j) == 1 else ff(j) * (Z - e_hz(j)) for j in range(e_vn + e_Fn))))
assert all((e_hK(i) != 0 or 0 <= e_e0 + e_hlow(e_hX(i), e_hY(i), e_hZ(i), e_hH(i)) - e_herr) and (e_hK(i) == 0 or i < e_hK(i) and e_hK(i) + 8 <= e_hN and all(all(all(2 * e_hH(e_hK(i) + 4 * u + 2 * v + t) == e_hH(i) and e_hX(e_hK(i) + 4 * u + 2 * v + t) == e_hX(i) + (2 * real(u) - 1) * e_hH(e_hK(i) + 4 * u + 2 * v + t) and e_hY(e_hK(i) + 4 * u + 2 * v + t) == e_hY(i) + (2 * real(v) - 1) * e_hH(e_hK(i) + 4 * u + 2 * v + t) and e_hZ(e_hK(i) + 4 * u + 2 * v + t) == e_hZ(i) + (2 * real(t) - 1) * e_hH(e_hK(i) + 4 * u + 2 * v + t) for t in range(2)) for v in range(2)) for u in range(2))) for i in range(e_hN))
assert 0 < e_hN and sum(abs(e_hc(j)) * exp(-e_ha(j) * max(0, e_hH(0) - (abs(e_hX(0) - e_hx(j)) + abs(e_hY(0) - e_hy(j)) + abs(e_hZ(0) - e_hz(j)))) ** 2) for j in range(e_vn + e_Fn)) <= e_e0
@table(e_vn, e_vn)
def e_vvc(k: Nat, l: Nat) -> Real:
    return mulc(e_vc(k), e_va(k), e_vx(k), e_vy(k), e_vz(k), e_vc(l), e_va(l), e_vx(l), e_vy(l), e_vz(l))
@table(e_vn, e_vn)
def e_vva(k: Nat, l: Nat) -> Real:
    return (e_va(k) + e_va(l))
@table(e_vn, e_vn)
def e_vvx(k: Nat, l: Nat) -> Real:
    return mulx(e_va(k), e_vx(k), e_va(l), e_vx(l))
@table(e_vn, e_vn)
def e_vvy(k: Nat, l: Nat) -> Real:
    return mulx(e_va(k), e_vy(k), e_va(l), e_vy(l))
@table(e_vn, e_vn)
def e_vvz(k: Nat, l: Nat) -> Real:
    return mulx(e_va(k), e_vz(k), e_va(l), e_vz(l))
@table(e_bn, e_bn)
def e_S(i: Nat, j: Nat) -> Real:
    return ovl(e_bc(i), e_ba(i), e_bx(i), e_by(i), e_bz(i), e_bc(j), e_ba(j), e_bx(j), e_by(j), e_bz(j))
@table(e_bn, e_bn)
def e_T(i: Nat, j: Nat) -> Real:
    return kin(e_bc(i), e_ba(i), e_bx(i), e_by(i), e_bz(i), e_bc(j), e_ba(j), e_bx(j), e_by(j), e_bz(j))
@table(e_bn, e_bn)
def e_TT(i: Nat, j: Nat) -> Real:
    return kin2(e_bc(i), e_ba(i), e_bx(i), e_by(i), e_bz(i), e_bc(j), e_ba(j), e_bx(j), e_by(j), e_bz(j))
@table(e_nc, e_nc)
def e_ps(a: Nat, b: Nat) -> Real:
    return exp(e_bl(a)) + exp(e_bl(b))
@table(e_nc, e_nc, e_vn, e_vn)
def e_TC(a: Nat, b: Nat, k: Nat, l: Nat) -> Real:
    return e_vvc(k, l) * cub(e_vva(k, l) + e_ps(a, b))
@table(e_nc, e_nc, e_vn, e_vn)
def e_TM(a: Nat, b: Nat, k: Nat, l: Nat) -> Real:
    return -(e_vva(k, l) * e_ps(a, b) / (e_vva(k, l) + e_ps(a, b)))
def e_dq(U: Real, V: Real, W: Real) -> Real:
    return U * U + V * V + W * W
def e_V0(i: Nat, j: Nat) -> Real:
    C = mulc(e_bc(i), e_ba(i), e_bx(i), e_by(i), e_bz(i), e_bc(j), e_ba(j), e_bx(j), e_by(j), e_bz(j))
    A = (e_ba(i) + e_ba(j))
    X = mulx(e_ba(i), e_bx(i), e_ba(j), e_bx(j))
    Y = mulx(e_ba(i), e_by(i), e_ba(j), e_by(j))
    Z = mulx(e_ba(i), e_bz(i), e_ba(j), e_bz(j))
    return sum(ovl(e_vc(k), e_va(k), e_vx(k), e_vy(k), e_vz(k), C, A, X, Y, Z) for k in range(e_vn))
@table(e_bn, e_bn)
def e_V1(i: Nat, j: Nat) -> Real:
    return e_V0(i, j) if j <= i else 0
def e_V(i: Nat, j: Nat) -> Real:
    return e_V1(max(i, j), min(i, j))
def e_VV0(i: Nat, j: Nat) -> Real:
    C = mulc(e_bc(i), e_ba(i), e_bx(i), e_by(i), e_bz(i), e_bc(j), e_ba(j), e_bx(j), e_by(j), e_bz(j))
    A = (e_ba(i) + e_ba(j))
    X = mulx(e_ba(i), e_bx(i), e_ba(j), e_bx(j))
    Y = mulx(e_ba(i), e_by(i), e_ba(j), e_by(j))
    Z = mulx(e_ba(i), e_bz(i), e_ba(j), e_bz(j))
    return C * sum(e_TC(e_cl(i), e_cl(j), k, k) * exp(e_TM(e_cl(i), e_cl(j), k, k) * e_dq(e_vvx(k, k) - X, e_vvy(k, k) - Y, e_vvz(k, k) - Z)) + 2 * sum(e_TC(e_cl(i), e_cl(j), k, l) * exp(e_TM(e_cl(i), e_cl(j), k, l) * e_dq(e_vvx(k, l) - X, e_vvy(k, l) - Y, e_vvz(k, l) - Z)) for l in range(k)) for k in range(e_vn))
@table(e_ln, e_ln)
def e_VV1(i: Nat, j: Nat) -> Real:
    return e_VV0(i, j) if j <= i else 0
def e_VV(i: Nat, j: Nat) -> Real:
    return e_VV1(max(i, j), min(i, j))
@table(e_bn, e_vn)
def e_vbc(j: Nat, k: Nat) -> Real:
    return mulc(e_vc(k), e_va(k), e_vx(k), e_vy(k), e_vz(k), e_bc(j), e_ba(j), e_bx(j), e_by(j), e_bz(j))
@table(e_bn, e_vn)
def e_vba(j: Nat, k: Nat) -> Real:
    return (e_va(k) + e_ba(j))
@table(e_bn, e_vn)
def e_vbx(j: Nat, k: Nat) -> Real:
    return mulx(e_va(k), e_vx(k), e_ba(j), e_bx(j))
@table(e_bn, e_vn)
def e_vby(j: Nat, k: Nat) -> Real:
    return mulx(e_va(k), e_vy(k), e_ba(j), e_by(j))
@table(e_bn, e_vn)
def e_vbz(j: Nat, k: Nat) -> Real:
    return mulx(e_va(k), e_vz(k), e_ba(j), e_bz(j))
@table(e_ln, e_ln)
def e_TV(i: Nat, j: Nat) -> Real:
    return sum(kin(e_bc(i), e_ba(i), e_bx(i), e_by(i), e_bz(i), e_vbc(j, k), e_vba(j, k), e_vbx(j, k), e_vby(j, k), e_vbz(j, k)) for k in range(e_vn))
@table(e_bn, e_bn)
def e_HB(i: Nat, j: Nat) -> Real:
    return e_tau * e_T(i, j) + e_e0 * e_S(i, j) + e_V(i, j)
@table(e_ln, e_ln)
def e_HT(i: Nat, j: Nat) -> Real:
    return e_tau * e_TT(i, j) + e_e0 * e_T(j, i) + e_TV(j, i)
@table(e_ln, e_ln)
def e_HV(i: Nat, j: Nat) -> Real:
    return e_tau * e_TV(i, j) + e_e0 * e_V(j, i) + e_VV(i, j)
@table(e_ln, e_ln)
def e_HH(i: Nat, j: Nat) -> Real:
    return e_tau * e_HT(j, i) + e_e0 * e_HB(j, i) + e_HV(j, i)
@table(e_m, e_bn)
def e_KB(i: Nat, j: Nat) -> Real:
    return e_t * e_T(i, j) + e_eta * e_S(i, j)
@table(e_m, e_m)
def e_KT(i: Nat, j: Nat) -> Real:
    return e_t * e_TT(i, j) + e_eta * e_T(j, i)
@table(e_m, e_m)
def e_KK(i: Nat, j: Nat) -> Real:
    return e_t * e_KT(j, i) + e_eta * e_KB(j, i)
@table(e_m, e_ln)
def e_KH(i: Nat, j: Nat) -> Real:
    return e_t * e_HT(j, i) + e_eta * e_HB(j, i)
def e_q_() -> Nat: ...
e_q = e_q_()
def e_Pz(a: Nat, i: Nat) -> Real:
    return e_P(a - e_nf, i) if e_nf <= a and a < e_nf + e_q else 0
assert e_nf + e_q <= e_r
@table(e_r, e_bn)
def e_fb(a: Nat, j: Nat) -> Real:
    return sum(e_A(a, i) * e_S(i, j) for i in range(e_bn))
@table(e_r, e_r)
def e_ff(a: Nat, j: Nat) -> Real:
    return sum(e_A(a, i) * e_fb(j, i) for i in range(e_bn))
@table(e_r, e_r)
def e_uf(a: Nat, j: Nat) -> Real:
    return sum(e_L(a, i) * e_fb(j, i) for i in range(e_ln))
@table(e_r, e_ln)
def e_fh(a: Nat, j: Nat) -> Real:
    return sum(e_A(a, i) * e_HB(j, i) for i in range(e_bn))
@table(e_r, e_r)
def e_hf(a: Nat, j: Nat) -> Real:
    return sum(e_L(a, i) * e_fh(j, i) for i in range(e_ln))
@table(e_r, e_ln)
def e_hb(a: Nat, j: Nat) -> Real:
    return sum(e_L(a, i) * e_HB(i, j) for i in range(e_ln))
@table(e_r, e_r)
def e_uh(a: Nat, j: Nat) -> Real:
    return sum(e_L(a, i) * e_hb(j, i) for i in range(e_ln))
@table(e_r, e_bn)
def e_kb(a: Nat, j: Nat) -> Real:
    return sum(e_Pz(a, i) * e_KB(i, j) for i in range(e_m)) if e_nf <= a and a < e_nf + e_q else 0
@table(e_r, e_r)
def e_pk(a: Nat, j: Nat) -> Real:
    return sum(e_Pz(a, i) * e_kb(j, i) for i in range(e_m)) if e_nf <= a and a < e_nf + e_q else 0
@table(e_r, e_r)
def e_fk(a: Nat, j: Nat) -> Real:
    return sum(e_A(a, i) * e_kb(j, i) for i in range(e_bn))
@table(e_r, e_m)
def e_kK(a: Nat, j: Nat) -> Real:
    return sum(e_Pz(a, i) * e_KK(i, j) for i in range(e_m)) if e_nf <= a and a < e_nf + e_q else 0
@table(e_r, e_r)
def e_kk(a: Nat, j: Nat) -> Real:
    return sum(e_Pz(a, i) * e_kK(j, i) for i in range(e_m)) if e_nf <= a and a < e_nf + e_q else 0
@table(e_r, e_ln)
def e_kH(a: Nat, j: Nat) -> Real:
    return sum(e_Pz(a, i) * e_KH(i, j) for i in range(e_m)) if e_nf <= a and a < e_nf + e_q else 0
@table(e_r, e_ln)
def e_hH_(a: Nat, j: Nat) -> Real:
    return sum(e_L(a, i) * e_HH(j, i) for i in range(e_ln))
@table(e_r, e_ln)
def e_m1(a: Nat, j: Nat) -> Real:
    return 1 * e_hH_(a, j) + 2 * e_kH(a, j)
@table(e_r, e_r)
def e_w1(a: Nat, j: Nat) -> Real:
    return sum(e_L(a, i) * e_m1(j, i) for i in range(e_ln))
@table(e_r, e_r)
def e_nF(a: Nat, j: Nat) -> Real:
    return sum(e_N(a, i) * e_ff(i, j) for i in range(e_r))
@table(e_r, e_r)
def e_m2(a: Nat, j: Nat) -> Real:
    return 1 * e_nF(a, j) + 2 * (e_hf(a, j) + e_fk(j, a))
@table(e_r, e_r)
def e_w2(a: Nat, j: Nat) -> Real:
    return sum(e_N(a, i) * e_m2(j, i) for i in range(e_r))
@table(e_r, e_nf)
def e_E(a: Nat, j: Nat) -> Real:
    return kd(j, a) - e_uf(a, j)
@table(e_r, e_nf)
def e_Ed(a: Nat, j: Nat) -> Real:
    return e_d(j) * e_E(a, j)
@table(e_r, e_r)
def e_Q(i: Nat, j: Nat) -> Real:
    return 2 * e_N(i, j) + (1 / e_eps) * (e_w1(i, j) + e_w2(i, j) + e_kk(i, j)) + e_uh(i, j) + e_pk(i, j) + sum(e_Ed(i, k) * e_E(j, k) for k in range(e_nf))

def no(i: Nat) -> Nat: ...
def np(i: Nat) -> Nat: ...
def ao(i: Nat) -> Nat: ...
def off(i: Nat) -> Nat: ...
def at_(i: Nat) -> Nat: ...
def NP_() -> Nat: ...
NP = NP_()
def nmax_() -> Nat: ...
nmax = nmax_()
def omn_() -> Nat: ...
omn = omn_()
def YY(i: Nat, j: Nat, k: Nat) -> Real: ...
def sh(i: Nat, j: Nat, k: Nat) -> Real: ...
def omc_(i: Nat) -> Real: ...
def oml(i: Nat) -> Real: ...
def om0_() -> Real: ...
om0 = om0_()
def oma_() -> Real: ...
oma = oma_()
def Z1(c: Nat, p: Nat, q: Nat, r: Nat, s: Nat) -> Real: ...
def Z2(c: Nat, p: Nat, q: Nat, r: Nat, s: Nat) -> Real: ...
def Z3(c: Nat, p: Nat, q: Nat, r: Nat, s: Nat) -> Real: ...
def atm(i: Nat) -> Nat:
    return at_(i) % 3
def Co(c: Nat, p: Nat, i: Nat) -> Real:
    return e_A(ao(c) + p, off(c) + i)
@table(omn)
def omb(k: Nat) -> Real:
    return exp(oml(k))
assert 0 < oma
assert all(off(c) + np(c) <= e_bn and ao(c) + no(c) <= e_r and all(oma < e_ba(off(c) + i) for i in range(np(c))) and all(all(off(c) <= i and i < off(c) + np(c) or e_A(ao(c) + p, i) == 0 for i in range(e_bn)) for p in range(no(c))) for c in range(3))
assert all(psd(no(c) * 2, lambda i, j: kd(i, j) - kd(i % 2, j % 2) * e_ff(ao(c) + i // 2, ao(c) + j // 2)) for c in range(3))
def lpc(a: Nat, b: Nat, i: Nat, k: Nat) -> Real:
    return mulc(e_bc(off(a) + i), e_ba(off(a) + i), e_bx(off(a) + i), e_by(off(a) + i), e_bz(off(a) + i), e_bc(off(b) + k), e_ba(off(b) + k), e_bx(off(b) + k), e_by(off(b) + k), e_bz(off(b) + k))
def lpa(a: Nat, b: Nat, i: Nat, k: Nat) -> Real:
    return (e_ba(off(a) + i) + e_ba(off(b) + k))
def lpx(a: Nat, b: Nat, i: Nat, k: Nat) -> Real:
    return mulx(e_ba(off(a) + i), e_bx(off(a) + i), e_ba(off(b) + k), e_bx(off(b) + k))
def lpy(a: Nat, b: Nat, i: Nat, k: Nat) -> Real:
    return mulx(e_ba(off(a) + i), e_by(off(a) + i), e_ba(off(b) + k), e_by(off(b) + k))
def lpz(a: Nat, b: Nat, i: Nat, k: Nat) -> Real:
    return mulx(e_ba(off(a) + i), e_bz(off(a) + i), e_ba(off(b) + k), e_bz(off(b) + k))
@table(np(0), np(0))
def lq00c(i: Nat, k: Nat) -> Real:
    return lpc(0, 0, i, k)
@table(np(0), np(0))
def lq00a(i: Nat, k: Nat) -> Real:
    return lpa(0, 0, i, k)
@table(np(0), np(0))
def lq00x(i: Nat, k: Nat) -> Real:
    return lpx(0, 0, i, k)
@table(np(0), np(0))
def lq00y(i: Nat, k: Nat) -> Real:
    return lpy(0, 0, i, k)
@table(np(0), np(0))
def lq00z(i: Nat, k: Nat) -> Real:
    return lpz(0, 0, i, k)
def tr00(i: Nat, k: Nat, j: Nat, l: Nat) -> Real:
    Q = dsq(lq00x(i, k), lq00y(i, k), lq00z(i, k), lq00x(j, l), lq00y(j, l), lq00z(j, l))
    return om0 * twoi(lq00c(i, k), lq00a(i, k), lq00c(j, l), lq00a(j, l), Q, -oma) + sum(omc_(t) * twoi(lq00c(i, k), lq00a(i, k), lq00c(j, l), lq00a(j, l), Q, omb(t) - oma) for t in range(omn))
@table(np(0), np(0), np(0), np(0))
def tz00(i: Nat, k: Nat, j: Nat, l: Nat) -> Real:
    return tr00(i, k, j, l) if j <= i else 0
@table(np(0), np(0), np(0), no(0))
def ta00(i: Nat, k: Nat, j: Nat, s: Nat) -> Real:
    return sum(Co(0, s, l) * (tz00(i, k, j, l) if j <= i else tz00(j, l, i, k)) for l in range(np(0)))
@table(np(0), np(0), no(0), no(0))
def tb00(i: Nat, k: Nat, q: Nat, s: Nat) -> Real:
    return sum(Co(0, q, j) * ta00(i, k, j, s) for j in range(np(0)))
@table(np(0), no(0), no(0), no(0))
def tc00(i: Nat, r: Nat, q: Nat, s: Nat) -> Real:
    return sum(Co(0, r, k) * tb00(i, k, q, s) for k in range(np(0)))
@table(no(0), no(0), no(0), no(0))
def td00(p: Nat, q: Nat, r: Nat, s: Nat) -> Real:
    return sum(Co(0, p, i) * tc00(i, r, q, s) for i in range(np(0)))
# Left out here: 264 repetitive lines, which define lq01c, lq01a, lq01x, lq01y, lq01z, tr01, tz01, ta01, tb01, tc01, td01, lq02c and more.

def td(a: Nat, b: Nat, p: Nat, q: Nat, r: Nat, s: Nat) -> Real:
    return td00(p, q, r, s) if a == 0 and b == 0 else td01(p, q, r, s) if a == 0 and b == 1 else td02(p, q, r, s) if a == 0 and b == 2 else td10(p, q, r, s) if a == 1 and b == 0 else td11(p, q, r, s) if a == 1 and b == 1 else td12(p, q, r, s) if a == 1 and b == 2 else td20(p, q, r, s) if a == 2 and b == 0 else td21(p, q, r, s) if a == 2 and b == 1 else td22(p, q, r, s) if a == 2 and b == 2 else 0
@table(3, nmax, nmax, NP)
def mid(a: Nat, p: Nat, q: Nat, j: Nat) -> Real:
    return sum(sum(0 if YY(j, r, s) == 0 else YY(j, r, s) * td(a, atm(j), p, q, r, s) for s in range(no(atm(j)))) for r in range(no(atm(j)))) if p < no(a) and q < no(a) else 0
def bg(i: Nat, j: Nat) -> Real:
    return sum(sum(0 if YY(i, p, q) == 0 else YY(i, p, q) * mid(atm(i), p, q, j) for q in range(no(atm(i)))) for p in range(no(atm(i))))
assert psd(NP, lambda i, j: kd(i, j) - bg(i, j))
@table(nmax, nmax, NP)
def YT(p: Nat, q: Nat, i: Nat) -> Nat:
    return 0 if YY(i, p, q) == 0 else 1
def WW(c: Nat, p: Nat, q: Nat, r: Nat, s: Nat) -> Real:
    return sum((0 if YT(p, q, i) == 0 else 0 if YT(r, s, i) == 0 else YY(i, p, q) * YY(i, r, s)) if atm(i) == c else 0 for i in range(NP))
def Zu1(c: Nat, i: Nat, j: Nat) -> Real:
    return Z1(c, i // no(c), i % no(c), j // no(c), j % no(c))
def Zu2(c: Nat, i: Nat, j: Nat) -> Real:
    return Z2(c, i // no(c), i % no(c), j // no(c), j % no(c))
def Zu3(c: Nat, i: Nat, j: Nat) -> Real:
    return Z3(c, i // no(c), i % no(c), j // no(c), j % no(c))
def Z0(c: Nat, p: Nat, q: Nat, r: Nat, s: Nat) -> Real:
    return WW(c, p, q, r, s) / 2 - ((1) * Z1(c, r,s,p,q) + (1) * Z2(c, p,r,s,q) + (-1) * Z3(c, p,r,s,q) + (-2) * Z3(c, p,s,r,q))
def Zu0(c: Nat, i: Nat, j: Nat) -> Real:
    return Z0(c, i // no(c), i % no(c), j // no(c), j % no(c)) + Z0(c, i % no(c), i // no(c), j % no(c), j // no(c))
assert all(psd(no(c) * no(c), lambda i, j: Zu0(c, i, j)) and psd(no(c) * no(c), lambda i, j: Zu1(c, i, j)) and psd(no(c) * no(c), lambda i, j: Zu2(c, i, j)) and psd(no(c) * no(c), lambda i, j: Zu3(c, i, j)) for c in range(3))
def XX(c: Nat, p: Nat, q: Nat) -> Real:
    return sum(sum((-2) * Z1(c, r,q,s,p) * kd(r,s) + (-2) * Z1(c, q,r,p,s) * kd(r,s) + (1) * Z1(c, r,q,p,s) * kd(r,s) + (1) * Z1(c, q,r,s,p) * kd(r,s) + (1) * Z2(c, p,r,q,s) * kd(r,s) + (3) * Z3(c, p,r,q,s) * kd(r,s) + (-1) * Z2(c, r,s,p,q) * sh(c, r,s) + (-1) * Z2(c, p,q,r,s) * sh(c, r,s) for s in range(no(c))) for r in range(no(c)))
def sdpc(c: Nat) -> Real:
    return sum(sum(sum(sum(Z1(c, p,q,r,s) * (4 * kd(p,r) * kd(q,s) - 2 * kd(p,s) * kd(q,r)) + Z2(c, p,q,r,s) * sh(c, p,q) * sh(c, r,s) for s in range(no(c))) for r in range(no(c))) for q in range(no(c))) for p in range(no(c)))

def p_cl(i: Nat) -> Nat: ...
def p_bn_() -> Nat: ...
p_bn = p_bn_()
def p_bl(i: Nat) -> Real: ...
def p_bx(i: Nat) -> Real: ...
def p_by(i: Nat) -> Real: ...
def p_bz(i: Nat) -> Real: ...
@table(p_bn)
def p_ba(i: Nat) -> Real:
    return exp(p_bl(p_cl(i)))
def p_bc(i: Nat) -> Real:
    return 1
def p_nc_() -> Nat: ...
p_nc = p_nc_()
def p_vn_() -> Nat: ...
p_vn = p_vn_()
def p_vc(i: Nat) -> Real: ...
def p_vl(i: Nat) -> Real: ...
@table(p_vn)
def p_va(i: Nat) -> Real:
    return exp(p_vl(i))
def p_vs_(i: Nat) -> Nat: ...
def p_vs(i: Nat) -> Nat:
    return p_vs_(i) % (NS + 3)
@table(p_vn)
def p_vx(i: Nat) -> Real:
    return sx(p_vs(i))
@table(p_vn)
def p_vy(i: Nat) -> Real:
    return sy(p_vs(i))
@table(p_vn)
def p_vz(i: Nat) -> Real:
    return sz(p_vs(i))
def p_ln_() -> Nat: ...
p_ln = p_ln_()
def p_r_() -> Nat: ...
p_r = p_r_()
def p_m_() -> Nat: ...
p_m = p_m_()
def p_nf_() -> Nat: ...
p_nf = p_nf_()
def p_t_() -> Real: ...
p_t = p_t_()
def p_eta_() -> Real: ...
p_eta = p_eta_()
def p_e0_() -> Real: ...
p_e0 = p_e0_()
def p_eps_() -> Real: ...
p_eps = p_eps_()
def p_A(i: Nat, j: Nat) -> Real: ...
def p_L(i: Nat, j: Nat) -> Real: ...
def p_P(i: Nat, j: Nat) -> Real: ...
def p_N(i: Nat, j: Nat) -> Real: ...
def p_wl(i: Nat) -> Real: ...
def p_Fn_() -> Nat: ...
p_Fn = p_Fn_()
def p_Fl(i: Nat) -> Real: ...
def p_Fx(i: Nat) -> Real: ...
def p_Fy(i: Nat) -> Real: ...
def p_Fz(i: Nat) -> Real: ...
@table(p_Fn)
def p_Fa(i: Nat) -> Real:
    return exp(p_Fl(i))
def p_Fc(i: Nat) -> Real:
    return 1
def p_tau1_() -> Real: ...
p_tau1 = p_tau1_()
def p_tau2_() -> Real: ...
p_tau2 = p_tau2_()
p_tau = p_tau1 + p_tau2
def p_K(i: Nat, j: Nat) -> Real: ...
@table(p_Fn)
def p_w(j: Nat) -> Real:
    return exp(p_wl(j))
@table(p_Fn)
def p_dd(j: Nat) -> Real:
    return p_w(j) * p_Fa(j) / cub(p_Fa(j))
def p_d(j: Nat) -> Real:
    return 1
@table(p_Fn + p_bn)
def p_qqc(j: Nat) -> Real:
    return p_Fc(j) if j < p_Fn else p_bc(j - p_Fn)
@table(p_Fn + p_bn)
def p_qqa(j: Nat) -> Real:
    return p_Fa(j) if j < p_Fn else p_ba(j - p_Fn)
@table(p_Fn + p_bn)
def p_qqx(j: Nat) -> Real:
    return p_Fx(j) if j < p_Fn else p_bx(j - p_Fn)
@table(p_Fn + p_bn)
def p_qqy(j: Nat) -> Real:
    return p_Fy(j) if j < p_Fn else p_by(j - p_Fn)
@table(p_Fn + p_bn)
def p_qqz(j: Nat) -> Real:
    return p_Fz(j) if j < p_Fn else p_bz(j - p_Fn)
@table(p_Fn + p_bn, p_Fn + p_bn)
def p_C0(i: Nat, j: Nat) -> Real:
    return eri(p_qqc(i), p_qqa(i), p_qqx(i), p_qqy(i), p_qqz(i), p_qqc(j), p_qqa(j), p_qqx(j), p_qqy(j), p_qqz(j)) if j <= i else 0
def p_C(i: Nat, j: Nat) -> Real:
    return p_C0(i, j) if j <= i else p_C0(j, i)
def p_Hc(j: Nat, i: Nat) -> Real:
    return kd(j, i) if i < p_Fn else -sum(p_K(j, a) * p_A(a, i - p_Fn) for a in range(p_nf))
@table(p_Fn + p_bn, p_bn)
def p_Cs(a: Nat, i: Nat) -> Real:
    return p_C(a, p_Fn + i)
@table(p_Fn + p_bn, p_nf)
def p_AC(a: Nat, k: Nat) -> Real:
    return sum(p_A(k, i) * p_Cs(a, i) for i in range(p_bn))
@table(p_Fn, p_Fn + p_bn)
def p_CH(j: Nat, a: Nat) -> Real:
    return p_C(a, j) - sum(p_K(j, k) * p_AC(a, k) for k in range(p_nf))
@table(p_Fn, p_nf)
def p_AH(j: Nat, k: Nat) -> Real:
    return sum(p_A(k, i) * p_CH(j, p_Fn + i) for i in range(p_bn))
assert 0 < p_eps and p_nf <= p_r and 0 < p_tau1 and 0 < p_tau2 and psd(p_Fn, lambda i, j: (1 / p_dd(i) if i == j else 0) - (1 / (2 * pi * p_tau2) * (p_CH(j, i) - sum(p_K(i, k) * p_AH(j, k) for k in range(p_nf))) + sum(p_K(i, a) * p_K(j, a) for a in range(p_nf))))
@table(p_Fn)
def p_gc(j: Nat) -> Real:
    return -p_w(j)
@table(p_Fn)
def p_ga(j: Nat) -> Real:
    return p_Fa(j)
@table(p_Fn)
def p_gx(j: Nat) -> Real:
    return p_Fx(j)
@table(p_Fn)
def p_gy(j: Nat) -> Real:
    return p_Fy(j)
@table(p_Fn)
def p_gz(j: Nat) -> Real:
    return p_Fz(j)
def p_gN_() -> Nat: ...
p_gN = p_gN_()
def p_gX(i: Nat) -> Real: ...
def p_gY(i: Nat) -> Real: ...
def p_gZ(i: Nat) -> Real: ...
def p_gH(i: Nat) -> Real: ...
def p_gK(i: Nat) -> Nat: ...
def p_gR(i: Nat) -> Real: ...
@table(p_Fn)
def p_gR_(j: Nat) -> Real:
    return abs(p_gR(j))
p_gerr = sum(abs(p_gc(j)) * exp(-p_ga(j) * p_gR_(j) ** 2) for j in range(p_Fn))
@table(p_Fn)
def p_gloX(j: Nat) -> Real:
    return p_gx(j) - p_gR_(j)
@table(p_Fn)
def p_ghiX(j: Nat) -> Real:
    return p_gx(j) + p_gR_(j)
@table(p_Fn)
def p_gloY(j: Nat) -> Real:
    return p_gy(j) - p_gR_(j)
@table(p_Fn)
def p_ghiY(j: Nat) -> Real:
    return p_gy(j) + p_gR_(j)
@table(p_Fn)
def p_gloZ(j: Nat) -> Real:
    return p_gz(j) - p_gR_(j)
@table(p_Fn)
def p_ghiZ(j: Nat) -> Real:
    return p_gz(j) + p_gR_(j)
def p_glow(X: Real, Y: Real, Z: Real, H: Real) -> Real:
    Xp = X + H
    Xm = X - H
    Yp = Y + H
    Ym = Y - H
    Zp = Z + H
    Zm = Z - H
    @table(p_Fn)
    def fr(j: Nat) -> Nat:
        return 1 if Xp < p_gloX(j) or p_ghiX(j) < Xm or Yp < p_gloY(j) or p_ghiY(j) < Ym or Zp < p_gloZ(j) or p_ghiZ(j) < Zm else 0
    @table(p_Fn)
    def ee(j: Nat) -> Real:
        return 0 if fr(j) == 1 else exp(-p_ga(j) * dsq(X, Y, Z, p_gx(j), p_gy(j), p_gz(j)))
    @table(p_Fn)
    def ff(j: Nat) -> Real:
        return 0 if fr(j) == 1 else ee(j) * p_gc(j) * (2 * p_ga(j))
    return sum(0 if fr(j) == 1 else ee(j) * cell0(p_gc(j), p_ga(j), H, abs(X - p_gx(j)) + abs(Y - p_gy(j)) + abs(Z - p_gz(j))) for j in range(p_Fn)) - H * (abs(sum(0 if fr(j) == 1 else ff(j) * (X - p_gx(j)) for j in range(p_Fn))) + abs(sum(0 if fr(j) == 1 else ff(j) * (Y - p_gy(j)) for j in range(p_Fn))) + abs(sum(0 if fr(j) == 1 else ff(j) * (Z - p_gz(j)) for j in range(p_Fn))))
assert all((p_gK(i) != 0 or 0 <= p_tau1 + p_glow(p_gX(i), p_gY(i), p_gZ(i), p_gH(i)) - p_gerr) and (p_gK(i) == 0 or i < p_gK(i) and p_gK(i) + 8 <= p_gN and all(all(all(2 * p_gH(p_gK(i) + 4 * u + 2 * v + t) == p_gH(i) and p_gX(p_gK(i) + 4 * u + 2 * v + t) == p_gX(i) + (2 * real(u) - 1) * p_gH(p_gK(i) + 4 * u + 2 * v + t) and p_gY(p_gK(i) + 4 * u + 2 * v + t) == p_gY(i) + (2 * real(v) - 1) * p_gH(p_gK(i) + 4 * u + 2 * v + t) and p_gZ(p_gK(i) + 4 * u + 2 * v + t) == p_gZ(i) + (2 * real(t) - 1) * p_gH(p_gK(i) + 4 * u + 2 * v + t) for t in range(2)) for v in range(2)) for u in range(2))) for i in range(p_gN))
assert 0 < p_gN and sum(abs(p_gc(j)) * exp(-p_ga(j) * max(0, p_gH(0) - (abs(p_gX(0) - p_gx(j)) + abs(p_gY(0) - p_gy(j)) + abs(p_gZ(0) - p_gz(j)))) ** 2) for j in range(p_Fn)) <= p_tau1
@table(p_vn + p_Fn)
def p_hc(j: Nat) -> Real:
    return p_vc(j) if j < p_vn else p_w(j - p_vn) * p_Fa(j - p_vn)
@table(p_vn + p_Fn)
def p_ha(j: Nat) -> Real:
    return p_va(j) if j < p_vn else p_Fa(j - p_vn)
@table(p_vn + p_Fn)
def p_hx(j: Nat) -> Real:
    return p_vx(j) if j < p_vn else p_Fx(j - p_vn)
@table(p_vn + p_Fn)
def p_hy(j: Nat) -> Real:
    return p_vy(j) if j < p_vn else p_Fy(j - p_vn)
@table(p_vn + p_Fn)
def p_hz(j: Nat) -> Real:
    return p_vz(j) if j < p_vn else p_Fz(j - p_vn)
def p_hN_() -> Nat: ...
p_hN = p_hN_()
def p_hX(i: Nat) -> Real: ...
def p_hY(i: Nat) -> Real: ...
def p_hZ(i: Nat) -> Real: ...
def p_hH(i: Nat) -> Real: ...
def p_hK(i: Nat) -> Nat: ...
def p_hR(i: Nat) -> Real: ...
@table(p_vn + p_Fn)
def p_hR_(j: Nat) -> Real:
    return abs(p_hR(j))
p_herr = sum(abs(p_hc(j)) * exp(-p_ha(j) * p_hR_(j) ** 2) for j in range(p_vn + p_Fn))
@table(p_vn + p_Fn)
def p_hloX(j: Nat) -> Real:
    return p_hx(j) - p_hR_(j)
@table(p_vn + p_Fn)
def p_hhiX(j: Nat) -> Real:
    return p_hx(j) + p_hR_(j)
@table(p_vn + p_Fn)
def p_hloY(j: Nat) -> Real:
    return p_hy(j) - p_hR_(j)
@table(p_vn + p_Fn)
def p_hhiY(j: Nat) -> Real:
    return p_hy(j) + p_hR_(j)
@table(p_vn + p_Fn)
def p_hloZ(j: Nat) -> Real:
    return p_hz(j) - p_hR_(j)
@table(p_vn + p_Fn)
def p_hhiZ(j: Nat) -> Real:
    return p_hz(j) + p_hR_(j)
def p_hlow(X: Real, Y: Real, Z: Real, H: Real) -> Real:
    Xp = X + H
    Xm = X - H
    Yp = Y + H
    Ym = Y - H
    Zp = Z + H
    Zm = Z - H
    @table(p_vn + p_Fn)
    def fr(j: Nat) -> Nat:
        return 1 if Xp < p_hloX(j) or p_hhiX(j) < Xm or Yp < p_hloY(j) or p_hhiY(j) < Ym or Zp < p_hloZ(j) or p_hhiZ(j) < Zm else 0
    @table(p_vn + p_Fn)
    def ee(j: Nat) -> Real:
        return 0 if fr(j) == 1 else exp(-p_ha(j) * dsq(X, Y, Z, p_hx(j), p_hy(j), p_hz(j)))
    @table(p_vn + p_Fn)
    def ff(j: Nat) -> Real:
        return 0 if fr(j) == 1 else ee(j) * p_hc(j) * (2 * p_ha(j))
    return sum(0 if fr(j) == 1 else ee(j) * cell0(p_hc(j), p_ha(j), H, abs(X - p_hx(j)) + abs(Y - p_hy(j)) + abs(Z - p_hz(j))) for j in range(p_vn + p_Fn)) - H * (abs(sum(0 if fr(j) == 1 else ff(j) * (X - p_hx(j)) for j in range(p_vn + p_Fn))) + abs(sum(0 if fr(j) == 1 else ff(j) * (Y - p_hy(j)) for j in range(p_vn + p_Fn))) + abs(sum(0 if fr(j) == 1 else ff(j) * (Z - p_hz(j)) for j in range(p_vn + p_Fn))))
assert all((p_hK(i) != 0 or 0 <= p_e0 + p_hlow(p_hX(i), p_hY(i), p_hZ(i), p_hH(i)) - p_herr) and (p_hK(i) == 0 or i < p_hK(i) and p_hK(i) + 8 <= p_hN and all(all(all(2 * p_hH(p_hK(i) + 4 * u + 2 * v + t) == p_hH(i) and p_hX(p_hK(i) + 4 * u + 2 * v + t) == p_hX(i) + (2 * real(u) - 1) * p_hH(p_hK(i) + 4 * u + 2 * v + t) and p_hY(p_hK(i) + 4 * u + 2 * v + t) == p_hY(i) + (2 * real(v) - 1) * p_hH(p_hK(i) + 4 * u + 2 * v + t) and p_hZ(p_hK(i) + 4 * u + 2 * v + t) == p_hZ(i) + (2 * real(t) - 1) * p_hH(p_hK(i) + 4 * u + 2 * v + t) for t in range(2)) for v in range(2)) for u in range(2))) for i in range(p_hN))
assert 0 < p_hN and sum(abs(p_hc(j)) * exp(-p_ha(j) * max(0, p_hH(0) - (abs(p_hX(0) - p_hx(j)) + abs(p_hY(0) - p_hy(j)) + abs(p_hZ(0) - p_hz(j)))) ** 2) for j in range(p_vn + p_Fn)) <= p_e0
@table(p_vn, p_vn)
def p_vvc(k: Nat, l: Nat) -> Real:
    return mulc(p_vc(k), p_va(k), p_vx(k), p_vy(k), p_vz(k), p_vc(l), p_va(l), p_vx(l), p_vy(l), p_vz(l))
@table(p_vn, p_vn)
def p_vva(k: Nat, l: Nat) -> Real:
    return (p_va(k) + p_va(l))
@table(p_vn, p_vn)
def p_vvx(k: Nat, l: Nat) -> Real:
    return mulx(p_va(k), p_vx(k), p_va(l), p_vx(l))
@table(p_vn, p_vn)
def p_vvy(k: Nat, l: Nat) -> Real:
    return mulx(p_va(k), p_vy(k), p_va(l), p_vy(l))
@table(p_vn, p_vn)
def p_vvz(k: Nat, l: Nat) -> Real:
    return mulx(p_va(k), p_vz(k), p_va(l), p_vz(l))
@table(p_bn, p_bn)
def p_S(i: Nat, j: Nat) -> Real:
    return ovl(p_bc(i), p_ba(i), p_bx(i), p_by(i), p_bz(i), p_bc(j), p_ba(j), p_bx(j), p_by(j), p_bz(j))
@table(p_bn, p_bn)
def p_T(i: Nat, j: Nat) -> Real:
    return kin(p_bc(i), p_ba(i), p_bx(i), p_by(i), p_bz(i), p_bc(j), p_ba(j), p_bx(j), p_by(j), p_bz(j))
@table(p_bn, p_bn)
def p_TT(i: Nat, j: Nat) -> Real:
    return kin2(p_bc(i), p_ba(i), p_bx(i), p_by(i), p_bz(i), p_bc(j), p_ba(j), p_bx(j), p_by(j), p_bz(j))
@table(p_nc, p_nc)
def p_ps(a: Nat, b: Nat) -> Real:
    return exp(p_bl(a)) + exp(p_bl(b))
@table(p_nc, p_nc, p_vn, p_vn)
def p_TC(a: Nat, b: Nat, k: Nat, l: Nat) -> Real:
    return p_vvc(k, l) * cub(p_vva(k, l) + p_ps(a, b))
@table(p_nc, p_nc, p_vn, p_vn)
def p_TM(a: Nat, b: Nat, k: Nat, l: Nat) -> Real:
    return -(p_vva(k, l) * p_ps(a, b) / (p_vva(k, l) + p_ps(a, b)))
def p_dq(U: Real, V: Real, W: Real) -> Real:
    return U * U + V * V + W * W
def p_V0(i: Nat, j: Nat) -> Real:
    C = mulc(p_bc(i), p_ba(i), p_bx(i), p_by(i), p_bz(i), p_bc(j), p_ba(j), p_bx(j), p_by(j), p_bz(j))
    A = (p_ba(i) + p_ba(j))
    X = mulx(p_ba(i), p_bx(i), p_ba(j), p_bx(j))
    Y = mulx(p_ba(i), p_by(i), p_ba(j), p_by(j))
    Z = mulx(p_ba(i), p_bz(i), p_ba(j), p_bz(j))
    return sum(ovl(p_vc(k), p_va(k), p_vx(k), p_vy(k), p_vz(k), C, A, X, Y, Z) for k in range(p_vn))
@table(p_bn, p_bn)
def p_V1(i: Nat, j: Nat) -> Real:
    return p_V0(i, j) if j <= i else 0
def p_V(i: Nat, j: Nat) -> Real:
    return p_V1(max(i, j), min(i, j))
def p_VV0(i: Nat, j: Nat) -> Real:
    C = mulc(p_bc(i), p_ba(i), p_bx(i), p_by(i), p_bz(i), p_bc(j), p_ba(j), p_bx(j), p_by(j), p_bz(j))
    A = (p_ba(i) + p_ba(j))
    X = mulx(p_ba(i), p_bx(i), p_ba(j), p_bx(j))
    Y = mulx(p_ba(i), p_by(i), p_ba(j), p_by(j))
    Z = mulx(p_ba(i), p_bz(i), p_ba(j), p_bz(j))
    return C * sum(p_TC(p_cl(i), p_cl(j), k, k) * exp(p_TM(p_cl(i), p_cl(j), k, k) * p_dq(p_vvx(k, k) - X, p_vvy(k, k) - Y, p_vvz(k, k) - Z)) + 2 * sum(p_TC(p_cl(i), p_cl(j), k, l) * exp(p_TM(p_cl(i), p_cl(j), k, l) * p_dq(p_vvx(k, l) - X, p_vvy(k, l) - Y, p_vvz(k, l) - Z)) for l in range(k)) for k in range(p_vn))
@table(p_ln, p_ln)
def p_VV1(i: Nat, j: Nat) -> Real:
    return p_VV0(i, j) if j <= i else 0
def p_VV(i: Nat, j: Nat) -> Real:
    return p_VV1(max(i, j), min(i, j))
@table(p_bn, p_vn)
def p_vbc(j: Nat, k: Nat) -> Real:
    return mulc(p_vc(k), p_va(k), p_vx(k), p_vy(k), p_vz(k), p_bc(j), p_ba(j), p_bx(j), p_by(j), p_bz(j))
@table(p_bn, p_vn)
def p_vba(j: Nat, k: Nat) -> Real:
    return (p_va(k) + p_ba(j))
@table(p_bn, p_vn)
def p_vbx(j: Nat, k: Nat) -> Real:
    return mulx(p_va(k), p_vx(k), p_ba(j), p_bx(j))
@table(p_bn, p_vn)
def p_vby(j: Nat, k: Nat) -> Real:
    return mulx(p_va(k), p_vy(k), p_ba(j), p_by(j))
@table(p_bn, p_vn)
def p_vbz(j: Nat, k: Nat) -> Real:
    return mulx(p_va(k), p_vz(k), p_ba(j), p_bz(j))
@table(p_ln, p_ln)
def p_TV(i: Nat, j: Nat) -> Real:
    return sum(kin(p_bc(i), p_ba(i), p_bx(i), p_by(i), p_bz(i), p_vbc(j, k), p_vba(j, k), p_vbx(j, k), p_vby(j, k), p_vbz(j, k)) for k in range(p_vn))
@table(p_bn, p_bn)
def p_HB(i: Nat, j: Nat) -> Real:
    return p_tau * p_T(i, j) + p_e0 * p_S(i, j) + p_V(i, j)
@table(p_ln, p_ln)
def p_HT(i: Nat, j: Nat) -> Real:
    return p_tau * p_TT(i, j) + p_e0 * p_T(j, i) + p_TV(j, i)
@table(p_ln, p_ln)
def p_HV(i: Nat, j: Nat) -> Real:
    return p_tau * p_TV(i, j) + p_e0 * p_V(j, i) + p_VV(i, j)
@table(p_ln, p_ln)
def p_HH(i: Nat, j: Nat) -> Real:
    return p_tau * p_HT(j, i) + p_e0 * p_HB(j, i) + p_HV(j, i)
@table(p_m, p_bn)
def p_KB(i: Nat, j: Nat) -> Real:
    return p_t * p_T(i, j) + p_eta * p_S(i, j)
@table(p_m, p_m)
def p_KT(i: Nat, j: Nat) -> Real:
    return p_t * p_TT(i, j) + p_eta * p_T(j, i)
@table(p_m, p_m)
def p_KK(i: Nat, j: Nat) -> Real:
    return p_t * p_KT(j, i) + p_eta * p_KB(j, i)
@table(p_m, p_ln)
def p_KH(i: Nat, j: Nat) -> Real:
    return p_t * p_HT(j, i) + p_eta * p_HB(j, i)
def p_q_() -> Nat: ...
p_q = p_q_()
def p_Pz(a: Nat, i: Nat) -> Real:
    return p_P(a - p_nf, i) if p_nf <= a and a < p_nf + p_q else 0
assert p_nf + p_q <= p_r
@table(p_r, p_bn)
def p_fb(a: Nat, j: Nat) -> Real:
    return sum(p_A(a, i) * p_S(i, j) for i in range(p_bn))
@table(p_r, p_r)
def p_ff(a: Nat, j: Nat) -> Real:
    return sum(p_A(a, i) * p_fb(j, i) for i in range(p_bn))
@table(p_r, p_r)
def p_uf(a: Nat, j: Nat) -> Real:
    return sum(p_L(a, i) * p_fb(j, i) for i in range(p_ln))
@table(p_r, p_ln)
def p_fh(a: Nat, j: Nat) -> Real:
    return sum(p_A(a, i) * p_HB(j, i) for i in range(p_bn))
@table(p_r, p_r)
def p_hf(a: Nat, j: Nat) -> Real:
    return sum(p_L(a, i) * p_fh(j, i) for i in range(p_ln))
@table(p_r, p_ln)
def p_hb(a: Nat, j: Nat) -> Real:
    return sum(p_L(a, i) * p_HB(i, j) for i in range(p_ln))
@table(p_r, p_r)
def p_uh(a: Nat, j: Nat) -> Real:
    return sum(p_L(a, i) * p_hb(j, i) for i in range(p_ln))
@table(p_r, p_bn)
def p_kb(a: Nat, j: Nat) -> Real:
    return sum(p_Pz(a, i) * p_KB(i, j) for i in range(p_m)) if p_nf <= a and a < p_nf + p_q else 0
@table(p_r, p_r)
def p_pk(a: Nat, j: Nat) -> Real:
    return sum(p_Pz(a, i) * p_kb(j, i) for i in range(p_m)) if p_nf <= a and a < p_nf + p_q else 0
@table(p_r, p_r)
def p_fk(a: Nat, j: Nat) -> Real:
    return sum(p_A(a, i) * p_kb(j, i) for i in range(p_bn))
@table(p_r, p_m)
def p_kK(a: Nat, j: Nat) -> Real:
    return sum(p_Pz(a, i) * p_KK(i, j) for i in range(p_m)) if p_nf <= a and a < p_nf + p_q else 0
@table(p_r, p_r)
def p_kk(a: Nat, j: Nat) -> Real:
    return sum(p_Pz(a, i) * p_kK(j, i) for i in range(p_m)) if p_nf <= a and a < p_nf + p_q else 0
@table(p_r, p_ln)
def p_kH(a: Nat, j: Nat) -> Real:
    return sum(p_Pz(a, i) * p_KH(i, j) for i in range(p_m)) if p_nf <= a and a < p_nf + p_q else 0
@table(p_r, p_ln)
def p_hH_(a: Nat, j: Nat) -> Real:
    return sum(p_L(a, i) * p_HH(j, i) for i in range(p_ln))
@table(p_r, p_ln)
def p_m1(a: Nat, j: Nat) -> Real:
    return 1 * p_hH_(a, j) + 2 * p_kH(a, j)
@table(p_r, p_r)
def p_w1(a: Nat, j: Nat) -> Real:
    return sum(p_L(a, i) * p_m1(j, i) for i in range(p_ln))
@table(p_r, p_r)
def p_nF(a: Nat, j: Nat) -> Real:
    return sum(p_N(a, i) * p_ff(i, j) for i in range(p_r))
@table(p_r, p_r)
def p_m2(a: Nat, j: Nat) -> Real:
    return 1 * p_nF(a, j) + 2 * (p_hf(a, j) + p_fk(j, a))
@table(p_r, p_r)
def p_w2(a: Nat, j: Nat) -> Real:
    return sum(p_N(a, i) * p_m2(j, i) for i in range(p_r))
@table(p_r, p_nf)
def p_E(a: Nat, j: Nat) -> Real:
    return kd(j, a) - p_uf(a, j)
@table(p_r, p_nf)
def p_Ed(a: Nat, j: Nat) -> Real:
    return p_d(j) * p_E(a, j)
@table(p_r, p_r)
def p_Q(i: Nat, j: Nat) -> Real:
    return 2 * p_N(i, j) + (1 / p_eps) * (p_w1(i, j) + p_w2(i, j) + p_kk(i, j)) + p_uh(i, j) + p_pk(i, j) + sum(p_Ed(i, k) * p_E(j, k) for k in range(p_nf))

def NB_() -> Nat: ...
NB = NB_()
def al(i: Nat) -> Real: ...
def be(i: Nat) -> Real: ...
def Kl(i: Nat) -> Real: ...
def pl(i: Nat) -> Real: ...
def sgn_() -> Nat: ...
sgn = sgn_()
def sgc(i: Nat, j: Nat) -> Real: ...
def sgl(i: Nat, j: Nat) -> Real: ...
@table(NB)
def Ea(b: Nat) -> Real:
    return exp(Kl(b))
@table(NB)
def Pa(b: Nat) -> Real:
    return exp(pl(b))
@table(NB, sgn)
def sga(b: Nat, j: Nat) -> Real:
    return exp(sgl(b, j))
def sgs(j: Nat) -> Nat:
    return j % 3
def ggn_() -> Nat: ...
ggn = ggn_()
def ggc(i: Nat) -> Real: ...
def ggl(i: Nat) -> Real: ...
@table(ggn)
def gga(i: Nat) -> Real:
    return exp(ggl(i))
def mmn_() -> Nat: ...
mmn = mmn_()
def mmc(i: Nat) -> Real: ...
def mml(i: Nat) -> Real: ...
@table(mmn)
def mma(i: Nat) -> Real:
    return exp(mml(i))
def f1n_() -> Nat: ...
f1n = f1n_()
def f1c(i: Nat) -> Real: ...
def f1l(i: Nat) -> Real: ...
@table(f1n)
def f1a(i: Nat) -> Real:
    return exp(f1l(i))
def f2n_() -> Nat: ...
f2n = f2n_()
def f2c(i: Nat) -> Real: ...
def f2l(i: Nat) -> Real: ...
@table(f2n)
def f2a(i: Nat) -> Real:
    return exp(f2l(i))
def rtn_() -> Nat: ...
rtn = rtn_()
def rtc(i: Nat) -> Real: ...
def rtl(i: Nat) -> Real: ...
@table(rtn)
def rta(i: Nat) -> Real:
    return exp(rtl(i))
def rts_(i: Nat) -> Nat: ...
def rts(i: Nat) -> Nat:
    return rts_(i) % (NS + 3)
@table(rtn)
def rtx(i: Nat) -> Real:
    return sx(rts(i))
@table(rtn)
def rty(i: Nat) -> Real:
    return sy(rts(i))
@table(rtn)
def rtz(i: Nat) -> Real:
    return sz(rts(i))
def hgg__() -> Real: ...
hgg_ = hgg__()
def c0_() -> Real: ...
c0 = c0_()
def ep0_() -> Real: ...
ep0 = ep0_()
def dl_() -> Real: ...
dl = dl_()
def th_() -> Real: ...
th = th_()
def pk_() -> Real: ...
pk = pk_()
def lam_() -> Real: ...
lam = lam_()
def ce(i: Nat) -> Real: ...
def cp(i: Nat) -> Real: ...
def hz(i: Nat) -> Real: ...
assert 0 < hgg_ and 0 < dl and 0 < lam and 0 < th and 0 < e_t and 0 < ep0 and all(0 <= ggc(j) for j in range(ggn)) and all(0 < hz(c) for c in range(3))
def r1(R: Real, T: Real, k: Nat) -> Real:
    return (ppo(0, 1, R, T, k)) + (sum(pg(-(cvc(al(b), Ea(b), al(b), Ea(b))), cva(Ea(b), Ea(b)), R, T, k) for b in range(NB))) + (sum(pg(-(mmc(j)), mma(j), R, T, k) for j in range(mmn)))
assert all(-ep0 <= r1(mesh(i), mesh(i + 1), 0) + sum(min(0, r1(mesh(i), mesh(i + 1), k + 1)) for k in range(6)) for i in range(10000))
def r2(R: Real, T: Real, k: Nat) -> Real:
    return (sum(pg((mmc(j)), mma(j), R, T, k) for j in range(mmn)))
assert all(-ep0 <= r2(mesh(i), mesh(i + 1), 0) + sum(min(0, r2(mesh(i), mesh(i + 1), k + 1)) for k in range(6)) for i in range(10000))
def r3(R: Real, T: Real, k: Nat) -> Real:
    return (sum(pg((om0 * mmc(j)), mma(j), R, T, k) for j in range(mmn))) + (sum(pg((ep0 * omc_(t)), omb(t), R, T, k) for t in range(omn))) + (sum(sum(pg((omc_(t) * mmc(j)), omb(t) + mma(j), R, T, k) for j in range(mmn)) for t in range(omn))) + (pg((-1), oma, R, T, k))
assert all(-(ep0 * om0) <= r3(mesh(i), mesh(i + 1), 0) + sum(min(0, r3(mesh(i), mesh(i + 1), k + 1)) for k in range(6)) for i in range(10000))
def r4(R: Real, T: Real, k: Nat) -> Real:
    return (ppo(hgg_, -1, R, T, k)) + (sum(pg((cvc(al(b), Ea(b), be(b), Pa(b))), cva(Ea(b), Pa(b)), R, T, k) for b in range(NB))) + (sum(pg((ggc(j)), gga(j), R, T, k) for j in range(ggn)))
assert all(-c0 <= r4(mesh(i), mesh(i + 1), 0) + sum(min(0, r4(mesh(i), mesh(i + 1), k + 1)) for k in range(6)) for i in range(10000))
def r5(R: Real, T: Real, k: Nat) -> Real:
    return (sum(pg((e_t / 2 * (3 * f1c(j))), f1a(j), R, T, k) + psh(e_t / 2 * (-2 * f1a(j) * f1c(j)), f1a(j), R, T, k) + sum(psh(e_t / 2 * (-f1c(j) * f1c(l)), f1a(j) + f1a(l), R, T, k) for l in range(f1n)) for j in range(f1n))) + (sum(pg(-(1 + dl) * (ggc(j)), gga(j), R, T, k) for j in range(ggn)))
assert all(-e_eta <= r5(mesh(i), mesh(i + 1), 0) + sum(min(0, r5(mesh(i), mesh(i + 1), k + 1)) for k in range(6)) for i in range(10000))
def r6(R: Real, T: Real, k: Nat) -> Real:
    return (sum(pg((th / 2 * (3 * f2c(j))), f2a(j), R, T, k) + psh(th / 2 * (-2 * f2a(j) * f2c(j)), f2a(j), R, T, k) + sum(psh(th / 2 * (-f2c(j) * f2c(l)), f2a(j) + f2a(l), R, T, k) for l in range(f2n)) for j in range(f2n))) + (sum(pg(-(1 / 2) * (cvc(be(b), Pa(b), be(b), Pa(b))), cva(Pa(b), Pa(b)), R, T, k) for b in range(NB)) + sum(sum(pg(-(lam ** 2 / 2) * (cvc(ggc(j), gga(j), ggc(l), gga(l))), cva(gga(j), gga(l)), R, T, k) for l in range(ggn)) for j in range(ggn)))
assert all(-pk <= r6(mesh(i), mesh(i + 1), 0) + sum(min(0, r6(mesh(i), mesh(i + 1), k + 1)) for k in range(6)) for i in range(10000))
def r7(c: Nat, R: Real, T: Real, k: Nat) -> Real:
    return (sum((ppo(hz(j), -nZ(j), R, T, k) if j == c else 0) for j in range(3))) + (sum(sum((pg((cvc(sgc(b, j), sga(b, j), al(b), Ea(b))), cva(sga(b, j), Ea(b)), R, T, k) if sgs(j) == c else 0) for j in range(sgn)) for b in range(NB))) + (sum((pg(-(e_vc(j)), e_va(j), R, T, k) if e_vs(j) == c else 0) for j in range(e_vn)))
assert all(all(-ce(c) <= r7(c, mesh(i), mesh(i + 1), 0) + sum(min(0, r7(c, mesh(i), mesh(i + 1), k + 1)) for k in range(6)) for i in range(10000)) for c in range(NS + 3))
def r8(c: Nat, R: Real, T: Real, k: Nat) -> Real:
    return (sum((ppo(0, nZ(j), R, T, k) if j == c else 0) for j in range(3))) + (sum(sum((pg(-(cvc(sgc(b, j), sga(b, j), be(b), Pa(b))), cva(sga(b, j), Pa(b)), R, T, k) if sgs(j) == c else 0) for j in range(sgn)) for b in range(NB))) + (sum(sum((pg(-(cvc(rtc(j), rta(j), ggc(l), gga(l))), cva(rta(j), gga(l)), R, T, k) if rts(j) == c else 0) for l in range(ggn)) for j in range(rtn))) + (sum((pg(-(p_vc(j)), p_va(j), R, T, k) if p_vs(j) == c else 0) for j in range(p_vn)))
assert all(all(-cp(c) <= r8(c, mesh(i), mesh(i + 1), 0) + sum(min(0, r8(c, mesh(i), mesh(i + 1), k + 1)) for k in range(6)) for i in range(10000)) for c in range(NS + 3))

def ubn_() -> Nat: ...
ubn = ubn_()
def ubl(i: Nat) -> Real: ...
def ubx(i: Nat) -> Real: ...
def uby(i: Nat) -> Real: ...
def ubz(i: Nat) -> Real: ...
@table(ubn)
def uba(i: Nat) -> Real:
    return exp(ubl(i))
def ubc(i: Nat) -> Real:
    return 1
def uC(i: Nat, j: Nat) -> Real: ...
def up(i: Nat) -> Real: ...
@table(ubn, ubn)
def uS(i: Nat, j: Nat) -> Real:
    return ovl(ubc(i), uba(i), ubx(i), uby(i), ubz(i), ubc(j), uba(j), ubx(j), uby(j), ubz(j))
@table(ubn, ubn)
def uT(i: Nat, j: Nat) -> Real:
    return kin(ubc(i), uba(i), ubx(i), uby(i), ubz(i), ubc(j), uba(j), ubx(j), uby(j), ubz(j))
@table(ubn, ubn)
def umc(i: Nat, j: Nat) -> Real:
    return mulc(ubc(i), uba(i), ubx(i), uby(i), ubz(i), ubc(j), uba(j), ubx(j), uby(j), ubz(j))
@table(ubn, ubn)
def uma(i: Nat, j: Nat) -> Real:
    return (uba(i) + uba(j))
@table(ubn, ubn)
def umx(i: Nat, j: Nat) -> Real:
    return mulx(uba(i), ubx(i), uba(j), ubx(j))
@table(ubn, ubn)
def umy(i: Nat, j: Nat) -> Real:
    return mulx(uba(i), uby(i), uba(j), uby(j))
@table(ubn, ubn)
def umz(i: Nat, j: Nat) -> Real:
    return mulx(uba(i), ubz(i), uba(j), ubz(j))
@table(ubn, ubn)
def uV(i: Nat, j: Nat) -> Real:
    return sum(nZ(c) * att(umc(i, j), uma(i, j), umx(i, j), umy(i, j), umz(i, j), nX(c), nY(c), 0) for c in range(3))
@table(ubn, ubn, ubn, ubn)
def uE0(i: Nat, j: Nat, k: Nat, l: Nat) -> Real:
    return eri(umc(i, j), uma(i, j), umx(i, j), umy(i, j), umz(i, j), umc(k, l), uma(k, l), umx(k, l), umy(k, l), umz(k, l)) if j <= i and l <= k and k <= i else 0
def uE1(i: Nat, j: Nat, k: Nat, l: Nat) -> Real:
    return uE0(i, j, k, l) if k <= i else uE0(k, l, i, j)
def uE(i: Nat, j: Nat, k: Nat, l: Nat) -> Real:
    return uE1(max(i, j), min(i, j), max(k, l), min(k, l))
@table(7, 7)
def uW(i: Nat, j: Nat) -> Real:
    return sum(uC(j, p) * sum(uS(p, q) * uC(i, q) for q in range(ubn)) for p in range(ubn)) - sum(uW(k, j) * uW(k, i) / uW(k, k) for k in range(i))
@table(7, ubn)
def uU(i: Nat, p: Nat) -> Real:
    return (uC(i, p) - sum(uW(k, i) / sqrt(uW(k, k)) * uU(k, p) for k in range(i))) / sqrt(uW(i, i))
@table(ubn, ubn)
def uP(p: Nat, q: Nat) -> Real:
    return sum(uU(i, p) * uU(i, q) for i in range(7))
assert all(0 < uW(i, i) for i in range(7))
def vC(i: Nat, j: Nat) -> Real: ...
@table(7, 7)
def vW(i: Nat, j: Nat) -> Real:
    return sum(vC(j, p) * sum(uS(p, q) * vC(i, q) for q in range(ubn)) for p in range(ubn)) - sum(vW(k, j) * vW(k, i) / vW(k, k) for k in range(i))
@table(7, ubn)
def vU(i: Nat, p: Nat) -> Real:
    return (vC(i, p) - sum(vW(k, i) / sqrt(vW(k, k)) * vU(k, p) for k in range(i))) / sqrt(vW(i, i))
@table(ubn, ubn)
def vP(p: Nat, q: Nat) -> Real:
    return sum(vU(i, p) * vU(i, q) for i in range(7))
assert all(0 < vW(i, i) for i in range(7))
uel = show(nrep() + sum(sum((uP(p, q) + vP(p, q)) * (uT(p, q) - uV(p, q)) for q in range(ubn)) for p in range(ubn)) + sum(sum(sum(sum(((uP(p, q) + vP(p, q)) * (uP(r, s) + vP(r, s)) - uP(p, s) * uP(q, r) - vP(p, s) * vP(q, r)) * uE(p, q, r, s) for s in range(ubn)) for r in range(ubn)) for q in range(ubn)) for p in range(ubn)) / 2)
unorm = sum(sum(up(p) * uS(p, q) * up(q) for q in range(ubn)) for p in range(ubn))
upos = show(sum(sum(up(p) * uT(p, q) * up(q) for q in range(ubn)) for p in range(ubn)) + sum(sum(up(p) * up(q) * (uV(p, q) - sum(sum((uP(r, s) + vP(r, s)) * uE(p, q, r, s) for s in range(ubn)) for r in range(ubn))) for q in range(ubn)) for p in range(ubn)))

def MM(i: Nat, j: Nat) -> Real: ...
assert psd(e_r, lambda i, j: ((MM(i - e_nf, j - e_nf) if e_nf <= j and j < e_nf + e_q else 0) if e_nf <= i and i < e_nf + e_q else 0) - sum(((XX(c, i - ao(c), j - ao(c)) if ao(c) <= j and j < ao(c) + no(c) else 0) if ao(c) <= i and i < ao(c) + no(c) else 0) for c in range(3)) - e_Q(i, j))
assert psd(e_q, lambda i, j: MM(i, j))
assert psd(p_r, lambda i, j: -p_Q(i, j))
assert e_tau + e_t + 8 * (hgg_ + sum(hz(c) for c in range(3))) <= 1 and p_t == 0 and p_eta == 0 and p_tau + th <= 1
@table(e_q, e_m)
def DD0(k: Nat, j: Nat) -> Real:
    return sum(e_ff(e_nf + k, e_nf + l) * e_P(l, j) for l in range(e_q))
@table(e_m, e_m)
def DD(i: Nat, j: Nat) -> Real:
    return 2 * (1 + 1 / dl) * sum(e_P(k, i) * DD0(k, j) for k in range(e_q))
@table(e_m, e_m)
def ddc(i: Nat, j: Nat) -> Real:
    return mulc(e_bc(i), e_ba(i), e_bx(i), e_by(i), e_bz(i), e_bc(j), e_ba(j), e_bx(j), e_by(j), e_bz(j))
@table(e_m, e_m)
def dda(i: Nat, j: Nat) -> Real:
    return (e_ba(i) + e_ba(j))
@table(e_m, e_m)
def ddx(i: Nat, j: Nat) -> Real:
    return mulx(e_ba(i), e_bx(i), e_ba(j), e_bx(j))
@table(e_m, e_m)
def ddy(i: Nat, j: Nat) -> Real:
    return mulx(e_ba(i), e_by(i), e_ba(j), e_by(j))
@table(e_m, e_m)
def ddz(i: Nat, j: Nat) -> Real:
    return mulx(e_ba(i), e_bz(i), e_ba(j), e_bz(j))
@table(e_m, e_m)
def DW(i: Nat, j: Nat) -> Real:
    return DD(i, j) + DD(j, i) if j < i else DD(i, i)
def DR(i: Nat, k: Nat) -> Real:
    return sum(DW(i, j) * sum(DW(k, l) * ovl(ddc(i, j), dda(i, j), ddx(i, j), ddy(i, j), ddz(i, j), ddc(k, l), dda(k, l), ddx(k, l), ddy(k, l), ddz(k, l)) for l in range(k + 1)) for j in range(i + 1))
@table(e_m, e_m)
def DRt(i: Nat, k: Nat) -> Real:
    return DR(i, k) if k <= i else 0
dnorm = show(sum(DRt(i, i) + 2 * sum(DRt(i, k) for k in range(i)) for i in range(e_m)) - 2 * sum(sum(DW(i, j) * sum(ovl(ddc(i, j), dda(i, j), ddx(i, j), ddy(i, j), ddz(i, j), rtc(k), rta(k), rtx(k), rty(k), rtz(k)) for k in range(rtn)) for j in range(i + 1)) for i in range(e_m)) + sum(sum(ovl(rtc(i), rta(i), rtx(i), rty(i), rtz(i), rtc(j), rta(j), rtx(j), rty(j), rtz(j)) for j in range(rtn)) for i in range(rtn)))
cpos = show(p_e0 + p_eps + pk + sum(cp(c) for c in range(NS + 3)) + dnorm / lam ** 2 / 2 + sum(14 * cvc(al(b), Ea(b), al(b), Ea(b)) + sum(sum(ovl(sgc(b, i), sga(b, i), sx(sgs(i)), sy(sgs(i)), sz(sgs(i)), sgc(b, j), sga(b, j), sx(sgs(j)), sy(sgs(j)), sz(sgs(j))) for j in range(sgn)) for i in range(sgn)) for b in range(NB)) / 2)
cone = e_e0 + e_eta + e_eps + c0 + sum(ce(c) for c in range(NS + 3))
cel = show(14 * cone + 182 * ep0 + sum(sdpc(c) for c in range(3)) + 2 * sum(sum(MM(i, j) * e_ff(e_nf + i, e_nf + j) for j in range(e_q)) for i in range(e_q)))
lowest = show(nrep() - cpos - cel)

assert -64.268 <= lowest and uel * unorm + upos < -59.9268 * unorm
```

The certificate's arrays, by value or by size: NS_ = 21; sx_: 24; sy_: 24; sz_: 24; e_cl: 1782; e_bn_ = 1782; e_bl: 123; e_bx: 1782; e_by: 1782; e_bz: 1782; e_nc_ = 103; e_vn_ = 55; e_vc: 55; e_vl: 55; e_vs_: 55; e_ln_ = 1300; e_r_ = 339; e_m_ = 200; e_nf_ = 191; e_t_ = 0.53; e_eta_ = 0.1; e_e0_ = 0.07338707927029237; e_eps_ = 0.07; e_A: 339 × 1782; e_L: 339 × 1300; e_P: 70 × 200; e_N: 339 × 339; e_wl: 1097; e_Fn_ = 1097; e_Fl: 1097; e_Fx: 1097; e_Fy: 1097; e_Fz: 1097; e_tau1_ = 0.3297391989999999; e_tau2_ = 0.14; e_K: 1097 × 191; e_gN_ = 488817; e_gX: 488817; e_gY: 488817; e_gZ: 488817; e_gH: 488817; e_gK: 488817; e_gR: 1097; e_hN_ = 421769; e_hX: 421769; e_hY: 421769; e_hZ: 421769; e_hH: 421769; e_hK: 421769; e_hR: 1152; e_q_ = 70; no = [19, 37, 22]; np = [35, 73, 41]; ao = [261, 280, 317]; off = [1300, 1335, 1408]; at_: 2214; NP_ = 2214; nmax_ = 37; omn_ = 8; YY: 2214 × 37 × 37; sh: 3 × 37 × 37; omc_: 8; oml: 8; om0_ = 10.731337675684543; oma_ = 0.6865100000000001; Z1: 3 × 37 × 37 × 37 × 37; Z2: 3 × 37 × 37 × 37 × 37; Z3: 3 × 37 × 37 × 37 × 37; p_cl: 228; p_bn_ = 228; p_bl: 26; p_bx: 228; p_by: 228; p_bz: 228; p_nc_ = 26; p_vn_ = 113; p_vc: 113; p_vl: 113; p_vs_: 113; p_ln_ = 228; ….

The calls to `show` printed:

```text
[-59.76521295467936409129514 +/- 6.84e-20]
[-0.1618782221093682741598596 +/- 1.53e-22]
[0.01748767676488528737297192 +/- 3.15e-19]
[34.85781071445558382731410 +/- 5.24e-19]
[44.28742439377413230671444 +/- 4.53e-26]
[-64.26699273624618969770948 +/- 5.24e-19]
```

## Proof

Comments that start with `-->` or `/->` are Lean's own output: what is new in the first goal and its hypotheses before the next tactic, apart from very long entries. In them, … is a subterm that hasn't changed since that goal or hypothesis was last shown.

```lean
-- Left out here: 1247 repetitive declarations (Config, unit, unitOf, …, pt).
section
noncomputable section
open QM Real Finset Numerics
lemma nsq (x y:Space) : ‖x-y‖^2 = dsq (x 0) (x 1) (x 2) (y 0) (y 1) (y 2) := by
  simp [EuclideanSpace.norm_sq_eq, Fin.sum_univ_three, dsq]
@[simp] lemma pt0 (x y z) : pt x y z 0 = x := rfl
@[simp] lemma pt1 (x y z) : pt x y z 1 = y := rfl
@[simp] lemma pt2 (x y z) : pt x y z 2 = z := rfl
lemma pt_eta (x:Space) : pt (x 0) (x 1) (x 2) = x := by ext k; fin_cases k <;> rfl
structure Ga where
  (c a x y z : ℝ)
  pos : 0<a
def Ga.p (g:Ga) := pt g.x g.y g.z
def gf (g:Ga) (x:Space) : ℝ := g.c * exp (-g.a*‖x-g.p‖^2)
@[fun_prop] lemma gf_trial (g) : Trial (gf g) := by have := g.pos; unfold gf; /-> this : 0 < g.a  ⊢ Trial fun x => g.c * rexp (-g.a * ‖x - g.p‖ ^ 2) -/ fun_prop (disch := positivity)
@[fun_prop] lemma gf_rapid (g) : Rapid (gf g) := (gf_trial g).rapid
@[fun_prop] lemma gf_slow (g) : Slow (gf g) := (gf_trial g).slow
@[fun_prop] lemma gf_temp (g) : Tempered (gf g) := (gf_trial g).tempered
@[fun_prop] lemma gf_cont (g) : Continuous (gf g) := (gf_trial g).continuous
def Ga.ap (f:ℝ→ℝ→ℝ→ℝ→ℝ→ℝ→ℝ→ℝ→ℝ→ℝ→ℝ) (g h:Ga) := f g.c g.a g.x g.y g.z h.c h.a h.x h.y h.z
def Ga.mul (g h:Ga) : Ga := ⟨g.ap mulc h,g.a+h.a,mulx g.a g.x h.a h.x,mulx g.a g.y h.a h.y,mulx g.a g.z h.a h.z,add_pos g.pos h.pos⟩
lemma gf_mul (g h:Ga) (x) : gf (g.mul h) x = gf g x * gf h x := by
  have := add_pos g.pos h.pos
  --> this : 0 < g.a + h.a
  simp only [gf,Ga.mul,Ga.ap,mulc,mulx,nsq,Ga.p,pt0,pt1,pt2,dsq]
  rw [mul_mul_mul_comm g.c (exp _), mul_assoc, ← exp_add, ← exp_add]
  congr 2; field_simp; /-> ⊢ -(g.a * h.a * ((g.x - h.x) ^ 2 + (g.y - h.y) ^ 2 + (g.z - h.z) ^ 2)) + -(((g.a + h.a) * x.ofLp 0 - (g.a * g.x + h.a * h.x)) ^ 2 + ((g.a + h.a) * x.ofLp 1 - (g.a * g.y + h.a * h.y)) ^ 2 + ((g.a + h.a) * x.ofLp 2 - (g.a * g.z + h.a * h.z)) ^ 2) = (g.a + h.a) * (-(g.a * ((x.ofLp 0 - g.x) ^ 2 + (x.ofLp 1 - g.y) ^ 2 + (x.ofLp 2 - g.z) ^ 2)) + -(h.a * ((x.ofLp 0 - h.x) ^ 2 + (x.ofLp 1 - h.y) ^ 2 + (x.ofLp 2 - h.z) ^ 2))) -/ ring
lemma cub_eq {a:ℝ} (h:0<a) : √(π/a)^3 = cub a := by
  rw [pow_succ,sq_sqrt (by positivity),sqrt_div pi_pos.le,cub,pi32]; /-> ⊢ π / a * (√π / √a) = π * √π / (a * √a) -/ field_simp
lemma cub_pos {a:ℝ} (h:0<a) : 0<cub a := by rw [← cub_eq h]; positivity
lemma gint {a b:ℝ} (h:0<a+b) (A B:Space) : ∫ x, exp (-a*‖x-A‖^2)*exp (-b*‖x-B‖^2) = exp (-(a*b/(a+b))*‖A-B‖^2)*cub (a+b) := by
  have := gto_overlap (A:=A) (B:=B) (l:=0) (m:=0) h
  --> this : ∫ (x : Space), gto a A 0 x * gto b B 0 x = ∏ k, qm_overlap a (A.ofLp k) (0 k) b (B.ofLp k) (0 k)
  simp only [gto,Pi.zero_apply,pow_zero,prod_const_one,one_mul] at this
  --> this : ∫ (x : Space), rexp (-a * ‖x - A‖ ^ 2) * rexp (-b * ‖x - B‖ ^ 2) = ∏ x, qm_overlap a (A.ofLp x) 0 b (B.ofLp x) 0
  rw [this,← cub_eq h,nsq]
  --> ⊢ ∏ x, qm_overlap a (A.ofLp x) 0 b (B.ofLp x) 0 = rexp (-(a * b / (a + b)) * dsq (A.ofLp 0) (A.ofLp 1) (A.ofLp 2) (B.ofLp 0) (B.ofLp 1) (B.ofLp 2)) * √(π / (a + b)) ^ 3
  simp only [dsq,mul_add,exp_add,Fin.prod_univ_three,qm_overlap,qm_product]
  unfold qm_expansion; simp; /-> ⊢ rexp (-(a * b / (a + b) * (A.ofLp 0 - B.ofLp 0) ^ 2)) * √(π / (a + b)) * (rexp (-(a * b / (a + b) * (A.ofLp 1 - B.ofLp 1) ^ 2)) * √(π / (a + b))) * (rexp (-(a * b / (a + b) * (A.ofLp 2 - B.ofLp 2) ^ 2)) * √(π / (a + b))) = rexp (-(a * b / (a + b) * (A.ofLp 0 - B.ofLp 0) ^ 2)) * rexp (-(a * b / (a + b) * (A.ofLp 1 - B.ofLp 1) ^ 2)) * rexp (-(a * b / (a + b) * (A.ofLp 2 - B.ofLp 2) ^ 2)) * √(π / (a + b)) ^ 3 -/ ring
def ip (f g:(Space→ℝ)) := ∫ x, f x*g x
lemma ip_comm (f g) : ip f g = ip g f := by simp only [ip,mul_comm]
lemma ip_self (f) : ip f f = ∫ x, f x^2 := by simp only [ip,sq]
lemma ip_pos (f) : 0≤ ip f f := integral_nonneg fun _ => mul_self_nonneg _
lemma ip_gg (g h:Ga) : ip (gf g) (gf h) = g.ap ovl h := by
  simp only [ip,gf,mul_mul_mul_comm g.c (exp _)]
  --> ⊢ ∫ (x : Space), g.c * h.c * (rexp (-g.a * ‖x - g.p‖ ^ 2) * rexp (-h.a * ‖x - h.p‖ ^ 2)) = Ga.ap ovl g h
  rw [integral_const_mul,gint (add_pos g.pos h.pos),nsq,← mul_assoc]; /-> ⊢ g.c * h.c * rexp (-(g.a * h.a / (g.a + h.a)) * dsq (g.p.ofLp 0) (g.p.ofLp 1) (g.p.ofLp 2) (h.p.ofLp 0) (h.p.ofLp 1) (h.p.ofLp 2)) * cub (g.a + h.a) = Ga.ap ovl g h -/ rfl
def HI {X} [MeasureSpace X] (f:X→ℝ) (v:ℝ) := Integrable f ∧ ∫ x, f x = v
section
variable {X ι:Type} [MeasureSpace X] {f g:X→ℝ} {v w:ℝ}
lemma HI.of (h:Integrable f) : HI f (∫ x, f x) := ⟨h,rfl⟩
lemma HI.add (h:HI f v) (k:HI g w) : HI (fun x=>f x+g x) (v+w) := ⟨h.1.add k.1,by rw [integral_add h.1 k.1,h.2,k.2]⟩
lemma HI.sub (h:HI f v) (k:HI g w) : HI (fun x=>f x-g x) (v-w) := ⟨h.1.sub k.1,by rw [integral_sub h.1 k.1,h.2,k.2]⟩
lemma HI.mul (h:HI f v) (c:ℝ) : HI (fun x=>c*f x) (c*v) := ⟨h.1.const_mul c,by rw [integral_const_mul,h.2]⟩
lemma HI.sum (s:Finset ι) {f:ι→X→ℝ} {v:ι→ℝ} (h:∀ i∈s,HI (f i) (v i)) : HI (fun x=>∑ i∈s,f i x) (∑ i∈s,v i) := …  -- left out, as it's much like another proof
lemma HI.cg (h:HI f v) (e:∀ x,g x=f x) : HI g v := by rwa [funext e]
lemma HI.eq (h:HI f v) (e:∀ x,g x=f x) : ∫ x,g x = v := (h.cg e).2
lemma HI.le (h:HI f v) (k:HI g w) (e:∀ᵐ x,f x≤ g x) : v≤ w := by rw [← h.2,← k.2]; exact integral_mono_ae h.1 k.1 e
lemma HI.pos (h:HI f v) (e:∀ x,0≤ f x) : 0≤ v := by rw [← h.2]; exact integral_nonneg e
end
lemma hip {f g:(Space→ℝ)} (hf:Rapid f) (hg:Rapid g) : HI (fun x=>f x*g x) (ip f g) := .of (by fun_prop)
def pv (V u:(Space→ℝ)) := ∫ x,V x*u x^2
lemma hpv {V u:(Space→ℝ)} (hf:Weight V) (hg:Rapid u) : HI (fun x=>V x*u x^2) (pv V u) := .of (by fun_prop)
def lc (n:ℕ) (c:ℕ→ℝ) (f:ℕ→(Space→ℝ)) (x:Space) := ∑ i∈range n,c i*f i x
lemma lc_rapid {n c f} (h:∀ i,Rapid (f i)) : Rapid (lc n c f) := by unfold lc; fun_prop
lemma lc_trial {n c f} (h:∀ i,Trial (f i)) : Trial (lc n c f) := by unfold lc; fun_prop
lemma ip_lc {n c f g} (h:∀ i,Rapid (f i)) (hg:Rapid g) : ip (lc n c f) g = ∑ i∈range n,c i*ip (f i) g :=
  (HI.sum _ fun i _=>(hip (h i) hg).mul (c i)).eq fun x=>by simp only [lc,sum_mul,mul_assoc]
def gs (n:ℕ) (g:ℕ→Ga) (x:Space) := ∑ i∈range n,gf (g i) x
@[fun_prop] lemma gs_trial (n g) : Trial (gs n g) := by unfold gs; /-> ⊢ Trial fun x => ∑ i ∈ range n, gf (g i) x -/ fun_prop
@[fun_prop] lemma gs_rapid (n g) : Rapid (gs n g) := (gs_trial n g).rapid
@[fun_prop] lemma gs_slow (n g) : Slow (gs n g) := (gs_trial n g).slow
lemma hgg (g h:Ga) : HI (fun x=>gf g x*gf h x) (g.ap ovl h) := ip_gg g h ▸ hip (gf_rapid g) (gf_rapid h)
def triS (n:ℕ) (F:ℕ→ℕ→ℝ) := ∑ k∈range n,(F k k+2*∑ l∈range k,F k l)
lemma triS_eq {n F} (h:∀ i j,F i j=F j i) : triS n F = ∑ i∈range n,∑ j∈range n,F i j := by
  unfold triS
  induction n with
  | zero => simp
  | succ n ih => rw [sum_range_succ,ih]; simp only [sum_range_succ,sum_add_distrib,h _ n]; ring
lemma HI.tri (n) {f:ℕ→ℕ→(Space→ℝ)} {v:ℕ→ℕ→ℝ} (h:∀ i j,HI (f i j) (v i j)) : HI (fun x=>triS n fun i j=>f i j x) (triS n v) :=
  HI.sum _ fun i _=>(h i i).add ((HI.sum _ fun j _=>h i j).mul 2)
def Tm (f g:(Space→ℝ)) := form₁ (fun _=>0) f g
lemma Tm_self {u} (h:Trial u) : ∫ x,gradSq u x = 2*Tm u u := by rw [Tm,form₁_self (by fun_prop) h]; simp; /-> ⊢ ∫ (x : Space), gradSq u x = 2 * ((∫ (x : Space), gradSq u x) / 2) -/ ring
lemma hT {u} (h:Trial u) : HI (gradSq u) (2*Tm u u) := ⟨by fun_prop,Tm_self h⟩
lemma Tm_pos {u} (h:Trial u) : 0≤ Tm u u := by linarith [(hT h).pos fun x=>by unfold gradSq; positivity]
def hg (g:Ga) (l:Fin 3→ℕ) (x:Space) := g.c*hermiteGauss g.a l (g.p-x)
lemma hg_zero (g) : hg g 0 = gf g := by ext x; /-> x : Space  ⊢ hg g 0 x = gf g x -/ rw [hg,gf,hermiteGauss_zero,norm_sub_rev]
@[fun_prop] lemma hg_trial (g l) : Trial (hg g l) := by have := g.pos; unfold hg; /-> this : 0 < g.a  ⊢ Trial fun x => g.c * hermiteGauss g.a l (g.p - x) -/ fun_prop (disch := positivity)
lemma pd_hg (g l k x) : pd (unit k) (hg g l) x = -hg g (l+Pi.single k 1) x := by
  have : hg g l = fun x=> (-1)^(l 0+l 1+l 2)*g.c*hermiteGauss g.a l (x-g.p) := by
    ext x; rw [hg,← neg_sub x,hermiteGauss_neg]; /-> ⊢ g.c * ((-1) ^ (l 0 + l 1 + l 2) * hermiteGauss g.a l (x - g.p)) = … -/ ring
  rw [this,pd_const_mul,pd_translate,pd_hermiteGauss,hg,← neg_sub x,hermiteGauss_neg]
  --> ⊢ (-1) ^ (l 0 + l 1 + l 2) * g.c * hermiteGauss g.a (l + Pi.single k 1) (x - g.p) = -(g.c * ((-1) ^ ((l + Pi.single k 1) 0 + (l + Pi.single k 1) 1 + (l + Pi.single k 1) 2) * hermiteGauss g.a (l + Pi.single k 1) (x - g.p)))
  fin_cases k <;> simp <;> ring
def tg (g:Ga) (x:Space) := ∑ k:Fin 3,(-1/2)*hg g (0+Pi.single k 1+Pi.single k 1) x
@[fun_prop] lemma tg_rapid (g) : Rapid (tg g) := Trial.rapid (by unfold tg; /-> ⊢ Trial fun x => ∑ k, -1 / 2 * hg g (0 + Pi.single k 1 + Pi.single k 1) x -/ fun_prop)
lemma Tm_gf (g) {u} (hu:Trial u) : Tm (gf g) u = ip (tg g) u := by
  have (k:Fin 3) : HI (fun x=>hg g (0+Pi.single k 1) x*pd (unit k) u x) (ip (hg g (0+Pi.single k 1+Pi.single k 1)) u) := by
    refine ⟨(hip (hg_trial _ _).rapid (by fun_prop)).1,?_⟩
    --> ⊢ ∫ (x : Space), … x = ip … u
    rw [by_parts (hg_trial _ _).tempered hu]; /-> ⊢ -∫ (x : Space), pd (unit k) (hg g (0 + Pi.single k 1)) x * u x = … -/ simp only [pd_hg,neg_mul,integral_neg,neg_neg,ip]
  refine ((HI.sum univ fun k _=>(this k).mul (-1/2)).eq fun x=>?_).trans
    ((HI.sum univ fun k _=>(hip (hg_trial g _).rapid hu.rapid).mul (-1/2)).eq fun x=>?_).symm
  --> x : Space
  --> ⊢ ∑ k, pd (unit k) (gf g) x * pd (unit k) u x / 2 + (fun x => 0) x * (gf g x * u x) = ∑ i, -1 / 2 * (hg g (0 + Pi.single i 1) x * pd (unit i) u x)
  · simp only [← hg_zero,pd_hg,Fin.sum_univ_three]; /-> ⊢ -hg g (0 + Pi.single 0 1) x * pd (unit 0) u x / 2 + -hg g (0 + Pi.single 1 1) x * pd (unit 1) u x / 2 + -hg g (0 + Pi.single 2 1) x * pd (unit 2) u x / 2 + 0 * (hg g 0 x * u x) = -1 / 2 * (hg g (0 + Pi.single 0 1) x * pd (unit 0) u x) + -1 / 2 * (hg g (0 + Pi.single 1 1) x * pd (unit 1) u x) + -1 / 2 * (hg g (0 + Pi.single 2 1) x * pd (unit 2) u x) -/ ring
  --> x : Space  ⊢ tg g x * u x = ∑ i, -1 / 2 * (hg g (0 + Pi.single i 1 + Pi.single i 1) x * u x)
  · simp only [tg,sum_mul,mul_assoc]
lemma hhg (g h:Ga) (l m) : HI (fun x=>hg g l x*hg h m x) (g.c*h.c*((-1)^(m 0+m 1+m 2)*cub (g.a+h.a)*hermiteGauss (g.a*h.a/(g.a+h.a)) (l+m) (g.p-h.p))) := by
  refine ⟨(hip (hg_trial _ _).rapid (hg_trial _ _).rapid).1,?_⟩
  --> ⊢ ∫ (x : Space), (fun x => hg g l x * hg h m x) x = g.c * h.c * …
  rw [← cub_eq (add_pos g.pos h.pos),← hermiteGauss_overlap g.pos h.pos.le,← integral_const_mul]
  --> ⊢ … = ∫ (a : Space), g.c * h.c * (hermiteGauss g.a l (g.p - a) * hermiteGauss h.a m (h.p - a))
  congr 1; ext x; unfold hg; /-> x : Space  ⊢ (fun x => g.c * hermiteGauss g.a l (g.p - x) * (h.c * hermiteGauss h.a m (h.p - x))) x = g.c * h.c * (hermiteGauss g.a l (g.p - x) * hermiteGauss h.a m (h.p - x)) -/ ring
lemma gd0 (p x) : qm_gauss_derivative 0 p x = 1 := by rw [qm_gauss_derivative]; simp
lemma gd1 (p x) : qm_gauss_derivative 1 p x = -2*p*x := by rw [qm_gauss_derivative]; simp
lemma gd2 (n p x) : qm_gauss_derivative (n+2) p x = -2*p*(x*qm_gauss_derivative (n+1) p x+(n+1)*qm_gauss_derivative n p x) := by rw [qm_gauss_derivative]; simp
lemma ip_tg (g h:Ga) : ip (tg g) (gf h) = g.ap kin h := by
  refine ((HI.sum univ fun k _=>(hhg g h (0+Pi.single k 1+Pi.single k 1) 0).mul (-1/2)).eq fun x=>?_).trans ?_
  --> x : Space  ⊢ tg g x * gf h x = ∑ i, -1 / 2 * (hg g (0 + Pi.single i 1 + Pi.single i 1) x * hg h 0 x)
  · simp only [tg,sum_mul,mul_assoc,hg_zero]
  --> ⊢ ∑ i, -1 / 2 * (g.c * h.c * ((-1) ^ (0 0 + 0 1 + 0 2) * cub (g.a + h.a) * hermiteGauss (g.a * h.a / (g.a + h.a)) (0 + Pi.single i 1 + Pi.single i 1 + 0) (g.p - h.p))) = Ga.ap kin g h
  simp only [hermiteGauss,nsq,Ga.ap,kin,ovl,mulc,Ga.p,pt0,pt1,pt2]
  generalize exp _ = E; generalize g.a*h.a/(g.a+h.a)=m
  --> E m : ℝ
  --> ⊢ ∑ x, -1 / 2 * (g.c * h.c * (… * ((∏ k, qm_gauss_derivative ((0 + Pi.single x 1 + Pi.single x 1 + 0) k) m ((pt g.x g.y g.z - pt h.x h.y h.z).ofLp k)) * E))) = g.c * h.c * E * cub (g.a + h.a) * (m * (3 - 2 * m * dsq g.x g.y g.z h.x h.y h.z))
  simp [Fin.sum_univ_three,Fin.prod_univ_three,gd0,gd1,gd2,dsq]; ring
lemma ip_tt (g h:Ga) : ip (tg g) (tg h) = g.ap kin2 h := by
  refine ((HI.sum univ fun k _=>HI.sum univ fun j _=>(hhg g h (0+Pi.single k 1+Pi.single k 1) (0+Pi.single j 1+Pi.single j 1)).mul (1/4)).eq fun x=>?_).trans ?_
  --> x : Space
  --> ⊢ tg g x * tg h x = ∑ i, ∑ i_1, 1 / 4 * (hg g (0 + Pi.single i 1 + Pi.single i 1) x * hg h (0 + Pi.single i_1 1 + Pi.single i_1 1) x)
  · simp only [tg,Fin.sum_univ_three]; ring
  --> ⊢ ∑ i, ∑ i_1, 1 / 4 * (g.c * h.c * ((-1) ^ ((0 + Pi.single i_1 1 + Pi.single i_1 1) 0 + (0 + Pi.single i_1 1 + Pi.single i_1 1) 1 + (0 + Pi.single i_1 1 + Pi.single i_1 1) 2) * cub (g.a + h.a) * hermiteGauss (g.a * h.a / (g.a + h.a)) (0 + Pi.single i 1 + Pi.single i 1 + (0 + Pi.single i_1 1 + Pi.single i_1 1)) (g.p - h.p))) = Ga.ap kin2 g h
  simp only [hermiteGauss,nsq,Ga.ap,kin2,ovl,mulc,Ga.p,pt0,pt1,pt2]
  generalize exp _ = E; generalize g.a*h.a/(g.a+h.a)=m
  --> E m : ℝ  ⊢ (long)
  simp [Fin.sum_univ_three,Fin.prod_univ_three,gd0,gd1,gd2,dsq]; ring
structure Gm (F G:ℕ→(Space→ℝ)) (M:ℕ→ℕ→ℝ) : Prop where
  l : ∀ i,Rapid (F i)
  r : ∀ i,Rapid (G i)
  e : ∀ i j,ip (F i) (G j)=M i j
def mix (n:ℕ) (A:ℕ→ℕ→ℝ) (F:ℕ→(Space→ℝ)) (a:ℕ) := lc n (A a) F
def fa (F G:ℕ→(Space→ℝ)) : ℕ→(Space→ℝ) := fun i x=>F i x+G i x
def fl (s t:ℝ) (F G:ℕ→(Space→ℝ)) : ℕ→(Space→ℝ) := fun i x=>s*F i x+t*G i x
section
variable {F G H:ℕ→(Space→ℝ)} {M N:ℕ→ℕ→ℝ}
lemma Gm.t (h:Gm F G M) : Gm G F fun i j=>M j i := ⟨h.r,h.l,fun i j=>by rw [ip_comm,h.e]⟩
lemma Gm.hi (h:Gm F G M) (i j) : HI (fun x=>F i x*G j x) (M i j) := h.e i j ▸ hip (h.l i) (h.r j)
lemma Gm.mx (h:Gm F G M) (n A) : Gm (mix n A F) G fun a j=>∑ i∈range n,A a i*M i j :=
  ⟨fun _=>lc_rapid h.l,h.r,fun a j=>by simp only [mix,ip_lc h.l (h.r j),h.e]⟩
lemma Gm.add (h:Gm F G M) (k:Gm H G N) : Gm (fa F H) G fun i j=>M i j+N i j :=
  ⟨fun i=>(h.l i).add (k.l i),h.r,fun i j=>((h.hi i j).add (k.hi i j)).eq fun x=>add_mul ..⟩
lemma Gm.lin (h:Gm F G M) (k:Gm H G N) (s t) : Gm (fl s t F H) G fun i j=>s*M i j+t*N i j :=
  ⟨fun i=>by have:=h.l i; have:=k.l i; unfold fl; fun_prop,h.r,fun i j=>(((h.hi i j).mul s).add ((k.hi i j).mul t)).eq fun x=>by unfold fl; /-> ⊢ (s * F i x + t * H i x) * G j x = s * (F i x * G j x) + t * (H i x * G j x) -/ ring⟩
lemma Gm.cg (h:Gm F G M) (e:∀ i j,M i j=N i j) : Gm F G N := ⟨h.l,h.r,fun i j=>(h.e i j).trans (e i j)⟩
lemma Gm.sy (h:Gm F G M) (s:∀ i j x,F i x*G j x=F j x*G i x) : Gm F G fun i j=>if min i j≤ max i j then M (max i j) (min i j) else 0 :=
  h.cg fun i j=>by
    --> ⊢ M i j = if min i j ≤ max i j then M (max i j) (min i j) else 0
    rcases le_total i j with k|k <;> simp [k]
    --> k : i ≤ j  ⊢ M i j = M j i
    simp only [← h.e,ip,s i j]
lemma Gm.qd (h:Gm F G M) (n z) : ip (lc n z F) (lc n z G) = quad n M z := by
  rw [show ip (lc n z F) (lc n z G)=_ from integral_sum_mul_sum _ _ _ _ fun i _ j _=>(h.hi i j).1]
  --> ⊢ ∑ i ∈ range n, ∑ j ∈ range n, (z i * ∫ (x : Space), F i x * G j x) * z j = quad n M z
  simp only [quad,← h.e,ip]
end
def bf (b:ℕ→Ga) (i:ℕ) := gf (b i)
def tf (b:ℕ→Ga) (i:ℕ) := tg (b i)
lemma gmS (b) : Gm (bf b) (bf b) fun i j=>(b i).ap ovl (b j) := ⟨fun _=>gf_rapid _,fun _=>gf_rapid _,fun _ _=>ip_gg _ _⟩
lemma mix_trial (n A b a) : Trial (mix n A (bf b) a) := lc_trial fun _=>gf_trial _
lemma sum_win {o m n:ℕ} (h:o+m≤ n) (f:ℕ→ℝ) : ∑ i∈range n,(if o≤ i ∧ i<o+m then f i else 0) = ∑ i∈range m,f (o+i) := by
  rw [← sum_filter,show filter _ (range n)=Ico o (o+m) by ext; simp; omega,sum_Ico_eq_sum_range]; simp
lemma quad_win {o m n:ℕ} (h:o+m≤ n) (M:ℕ→ℕ→ℝ) (z) : quad n (fun i j=>if o≤ i ∧ i<o+m then if o≤ j ∧ j<o+m then M (i-o) (j-o) else 0 else 0) z = quad m M fun i=>z (o+i) := by
  simp only [quad,mul_ite,ite_mul,mul_zero,zero_mul,sum_ite_irrel,sum_const_zero,sum_win h,Nat.add_sub_cancel_left]
lemma sum_mask {n s:ℕ} (h:s<n) (f:ℕ→ℝ) : ∑ c∈range n,(if s=c then f c else 0) = f s := by simp [h]
lemma sum_kd {n s:ℕ} (h:s<n) (f:ℕ→ℝ) : ∑ c∈range n,kd s c*f c = f s := by simp [h,kd]
def nP (c:ℕ) := pt (nX c) (nY c) 0
def vn (x:Space) := ∑ c∈range 3,nZ c/‖x-nP c‖
@[fun_prop] lemma vn_w : Weight vn := by unfold vn; fun_prop
lemma nuclei_eq : nuclei = [(nZ 0,nP 0),(nZ 1,nP 1),(nZ 2,nP 2)] := by simp [nuclei,nZ,nP,nX,nY,pt]
lemma nrep_eq : nuclearRepulsion nuclei = nrep := by
  have (x y:Space) : ‖x-y‖=√(‖x-y‖^2) := by simp
  simp only [nsq] at this
  --> this : ∀ (x y : Space), ‖x - y‖ = √(dsq (x.ofLp 0) (x.ofLp 1) (x.ofLp 2) (y.ofLp 0) (y.ofLp 1) (y.ofLp 2))
  simp [nuclei_eq,nuclearRepulsion,nrep,this,nP]
lemma pot_eq (x:Config 15) : particles.potential x = nrep + vn (x (Fin.last 14)) + ∑ i:Fin 14,(-vn (x i.castSucc) - 1/‖x i.castSucc-x (Fin.last 14)‖) + ∑ i:Fin 14,∑ j∈Iio i,1/‖x i.castSucc-x j.castSucc‖ := by
  have c (i:Fin 14) : (![-1,-1,-1,-1,-1,-1,-1,-1,-1,-1,-1,-1,-1,-1,1]:Fin 15→ℝ) i.castSucc = -1 := by fin_cases i <;> rfl
  have d : (![-1,-1,-1,-1,-1,-1,-1,-1,-1,-1,-1,-1,-1,-1,1]:Fin 15→ℝ) (Fin.last 14) = 1 := rfl
  have v (q y) : (nuclei.map fun n=>q*n.1/‖y-n.2‖).sum = q*vn y := by simp [nuclei_eq,vn,sum_range_succ]; /-> ⊢ q * nZ 0 / ‖y - nP 0‖ + (q * nZ 1 / ‖y - nP 1‖ + q * nZ 2 / ‖y - nP 2‖) = q * (nZ 0 / ‖y - nP 0‖ + nZ 1 / ‖y - nP 1‖ + nZ 2 / ‖y - nP 2‖) -/ ring
  simp only [particles,moving,v,nrep_eq]
  --> ⊢ ∑ x_1, (∑ j < x_1, ![-1, -1, -1, -1, -1, -1, -1, -1, -1, -1, -1, -1, -1, -1, 1] x_1 * ![-1, -1, -1, -1, -1, -1, -1, -1, -1, -1, -1, -1, -1, -1, 1] j / ‖x x_1 - x j‖ + ![-1, -1, -1, -1, -1, -1, -1, -1, -1, -1, -1, -1, -1, -1, 1] x_1 * vn (x x_1)) + nrep = …
  rw [Fin.sum_univ_castSucc]
  --> ⊢ ∑ i, (∑ j < i.castSucc, … i.castSucc * … / ‖x i.castSucc - x j‖ + … i.castSucc * vn (x i.castSucc)) + (∑ j < Fin.last 14, ![-1, -1, -1, -1, -1, -1, -1, -1, -1, -1, -1, -1, -1, -1, 1] (Fin.last 14) * ![-1, -1, -1, -1, -1, -1, -1, -1, -1, -1, -1, -1, -1, -1, 1] j / ‖x (Fin.last 14) - x j‖ + ![-1, -1, -1, -1, -1, -1, -1, -1, -1, -1, -1, -1, -1, -1, 1] (Fin.last 14) * vn (x (Fin.last 14))) + nrep = …
  simp only [Fin.sum_Iio_castSucc,Fin.Iio_last_eq_map,sum_map,Fin.coe_castSuccEmb,c,d,norm_sub_rev (x (Fin.last 14)),sum_add_distrib,sum_sub_distrib,neg_mul,one_mul,neg_neg,neg_div,sum_neg_distrib]
  --> ⊢ ∑ x_1, ∑ x_2 < x_1, 1 / ‖x x_1.castSucc - x x_2.castSucc‖ + -∑ x_1, vn (x x_1.castSucc) + (-∑ x_1, 1 / ‖x x_1.castSucc - x (Fin.last 14)‖ + vn (x (Fin.last 14))) + nrep = nrep + vn (x (Fin.last 14)) + (-∑ x_1, vn (x x_1.castSucc) - ∑ x_1, 1 / ‖x x_1.castSucc - x (Fin.last 14)‖) + …
  ring
lemma mass_eq (i) : particles.mass i=1 := by fin_cases i <;> rfl
end
end

-- Module Sdp
section
noncomputable section
open QM Real Finset Numerics
abbrev R4 := ℕ→ℕ→ℕ→ℕ→ℝ
def S4 (n:ℕ) (f:R4) := ∑ p∈range n,∑ q∈range n,∑ r∈range n,∑ s∈range n,f p q r s
section
variable {n:ℕ}
lemma sw0 (f) : S4 n f=S4 n fun p q r s=>f q p r s := sum_comm
lemma sw1 (f) : S4 n f=S4 n fun p q r s=>f p r q s := sum_congr rfl fun _ _=>sum_comm
lemma sw2 (f) : S4 n f=S4 n fun p q r s=>f p q s r := sum_congr rfl fun _ _=>sum_congr rfl fun _ _=>sum_comm
lemma S4a (f g) : S4 n f+S4 n g=S4 n fun p q r s=>f p q r s+g p q r s := by simp only [S4,sum_add_distrib]
lemma S4s (f g) : S4 n f-S4 n g=S4 n fun p q r s=>f p q r s-g p q r s := by simp only [S4,sum_sub_distrib]
lemma S4m (c f) : c*S4 n f=S4 n fun p q r s=>c*f p q r s := by simp only [S4,mul_sum]
lemma S4c {f g:R4} (h:∀ p<n,∀ q<n,∀ r<n,∀ s<n,f p q r s=g p q r s) : S4 n f=S4 n g :=
  sum_congr rfl fun p a=>sum_congr rfl fun q b=>sum_congr rfl fun r c=>sum_congr rfl fun s d=>h _ (mem_range.1 a) _ (mem_range.1 b) _ (mem_range.1 c) _ (mem_range.1 d)
def P4 (n:ℕ) (Z:R4) := psd (n*n) fun i j=>Z (i/n) (i%n) (j/n) (j%n)
def G4 (G:R4) := ∀ n Z,P4 n Z→0≤ S4 n fun p q r s=>Z p q r s*G p q r s
lemma G4.v (v:ℕ→ℕ→Fock) : G4 fun p q r s=>inner ℝ (v p q) (v r s) := fun n Z h=>by
  --> ⊢ 0 ≤ S4 n fun p q r s => Z p q r s * (fun p q r s => inner ℝ (v p q) (v r s)) p q r s
  refine (Fock.sum_inner_nonneg h fun i=>v (i/n) (i%n)).trans_eq ?_
  --> ⊢ ∑ i ∈ range (n * n), ∑ j ∈ range (n * n), Z (i / n) (i % n) (j / n) (j % n) * inner ℝ (v (i / n) (i % n)) (v (j / n) (j % n)) = …
  rw [S4,← sum_range_div_mod n n]; /-> ⊢ … = ∑ p ∈ range (n * n), ∑ r ∈ range n, ∑ s ∈ range n, Z (p / n) (p % n) r s * … (p / n) (p % n) r s -/ exact sum_congr rfl fun i _=>by rw [← sum_range_div_mod n n]
lemma G4.add {F G} (a:G4 F) (b:G4 G) : G4 fun p q r s=>F p q r s+G p q r s := fun n Z h=>by
  --> ⊢ 0 ≤ S4 n fun p q r s => Z p q r s * (fun p q r s => F p q r s + G p q r s) p q r s
  simpa only [S4a,mul_add] using add_nonneg (a n Z h) (b n Z h)
lemma G4.cg {F G:R4} (a:G4 F) (b:∀ p q r s,G p q r s=F p q r s) : G4 G := by simpa only [← b] using (show G4 fun p q r s=>F p q r s from a)
def co2 (Z1 Z2 Z3:R4) : R4 := fun p q r s=>(1) * Z1 r s p q + (1) * Z2 p r s q + (-1) * Z3 p r s q + (-2) * Z3 p s r q
def co1 (Z1 Z2 Z3:R4) (sh:ℕ→ℕ→ℝ) : R4 := fun p q r s=>(-2) * Z1 r q s p * kd r s + (-2) * Z1 q r p s * kd r s + (1) * Z1 r q p s * kd r s + (1) * Z1 q r s p * kd r s + (1) * Z2 p r q s * kd r s + (3) * Z3 p r q s * kd r s + (-1) * Z2 r s p q * sh r s + (-1) * Z2 p q r s * sh r s
def co0 (Z1 Z2:R4) (sh:ℕ→ℕ→ℝ) : R4 := fun p q r s=>Z1 p q r s * (4 * kd p r * kd q s - 2 * kd p s * kd q r) + Z2 p q r s * sh p q * sh r s
def md (s p:ℕ) := 2*p+s
variable {W Z1 Z2 Z3:R4}
def Cert (n) (W Z1 Z2 Z3:R4) := P4 n (fun p q r s=>(W p q r s/2-co2 Z1 Z2 Z3 p q r s)+(W q p s r/2-co2 Z1 Z2 Z3 q p s r)) ∧ P4 n Z1 ∧ P4 n Z2 ∧ P4 n Z3
lemma sdp0 (C:Cert n W Z1 Z2 Z3) (sh) {σ k} (m:SpinOrbitals σ k) (γ:ℕ→ℕ→ℝ) (Γ:R4)
    (hγ:∀ p q,γ p q=∑ a∈range 2,m.γ (md a p) (md a q))
    (hΓ:∀ p q r s,Γ p q r s=∑ a∈range 2,∑ b∈range 2,m.Γ (md a p) (md b q) (md a r) (md b s)) :
    0≤ S4 n (fun p q r s=>W p q r s*Γ p q r s)/2+S4 n (fun p q r s=>co1 Z1 Z2 Z3 sh p q r s*γ p q)+S4 n (co0 Z1 Z2 sh) := by
  simp only [sum_range_succ,sum_range_zero,zero_add] at hγ hΓ
  --> hγ : ∀ (p q : ℕ), γ p q = m.γ (md 0 p) (md 0 q) + m.γ (md 1 p) (md 1 q)
  --> hΓ : ∀ (p q r s : ℕ), Γ p q r s = m.Γ (md 0 p) (md 0 q) (md 0 r) (md 0 s) + m.Γ (md 0 p) (md 1 q) (md 0 r) (md 1 s) + (m.Γ (md 1 p) (md 0 q) (md 1 r) (md 0 s) + m.Γ (md 1 p) (md 1 q) (md 1 r) (md 1 s))
  have d0 (a p q) : SpinOrbitals.δ (md a p) (md a q)=kd p q := by simp [SpinOrbitals.δ,md,kd]
  have d1 (p q) : SpinOrbitals.δ (md 0 p) (md 1 q)=0 := if_neg (by unfold md; /-> p q : ℕ  ⊢ ¬2 * p + 0 = 2 * q + 1 -/ omega)
  have d2 (p q) : SpinOrbitals.δ (md 1 p) (md 0 q)=0 := if_neg (by unfold md; /-> p q : ℕ  ⊢ ¬2 * p + 1 = 2 * q + 0 -/ omega)
  have P : G4 Γ := by
    have h (a b) := G4.v fun p q=>m.a (md b q) (m.a (md a p) m.Ψ)
    --> h : ∀ (a b : ℕ), G4 fun p q r s => inner ℝ ((m.a (md b q)) ((m.a (md a p)) m.Ψ)) ((m.a (md b s)) ((m.a (md a r)) m.Ψ))
    exact (((h 0 0).add (h 0 1)).add ((h 1 0).add (h 1 1))).cg hΓ
  have Q : G4 fun p q r s=>4*kd p r*kd q s-2*kd p s*kd q r-2*kd p r*γ s q-2*kd q s*γ r p+kd p s*γ r q+kd q r*γ s p+Γ r s p q := by
    have h (a b) := G4.v fun p q=>m.c (md a p) (m.c (md b q) m.Ψ)
    --> h : ∀ (a b : ℕ), G4 fun p q r s => inner ℝ ((m.c (md a p)) ((m.c (md b q)) m.Ψ)) ((m.c (md a r)) ((m.c (md b s)) m.Ψ))
    exact (((h 0 0).add (h 0 1)).add ((h 1 0).add (h 1 1))).cg fun p q r s=>by simp only [m.Q,d0,d1,d2,hγ,hΓ]; /-> p q r s : ℕ  ⊢ (long) -/ ring
  have i1 (p q) : inner ℝ (m.c q (m.a p m.Ψ)) m.Ψ=m.γ p q := m.adjoint ..
  have i2 (p q) : inner ℝ m.Ψ (m.c q (m.a p m.Ψ))=m.γ p q := by rw [real_inner_comm,i1]
  have G : G4 fun p q r s=>kd q s*γ p r+Γ p s q r-sh p q*γ r s-sh r s*γ p q+sh p q*sh r s :=
    (G4.v fun p q=>m.c (md 0 q) (m.a (md 0 p) m.Ψ)+m.c (md 1 q) (m.a (md 1 p) m.Ψ)-sh p q•m.Ψ).cg fun p q r s=>by
      --> p q r s : ℕ
      --> ⊢ kd q s * γ p r + Γ p s q r - sh p q * γ r s - sh r s * γ p q + sh p q * sh r s = inner ℝ ((m.c (md 0 q)) ((m.a (md 0 p)) m.Ψ) + (m.c (md 1 q)) ((m.a (md 1 p)) m.Ψ) - sh p q • m.Ψ) ((m.c (md 0 s)) ((m.a (md 0 r)) m.Ψ) + (m.c (md 1 s)) ((m.a (md 1 r)) m.Ψ) - sh r s • m.Ψ)
      have e (x y a b) := m.Γ_swap_right x y (md a q) (md b r)
      --> e : ∀ (x y a b : ℕ), m.Γ x y (md a q) (md b r) = -m.Γ x y (md b r) (md a q)
      simp only [inner_add_left,inner_add_right,inner_sub_left,inner_sub_right,real_inner_smul_left,real_inner_smul_right,m.G,i1,i2,m.normal,d0,d1,d2,hγ,hΓ,e]; ring
  have T : G4 fun p q r s=>3*kd q s*γ p r-Γ p s q r-2*Γ p s r q := by
    have h (a b) := G4.v fun p q=>m.c (md b q) (m.a (md a p) m.Ψ)
    --> h : ∀ (a b : ℕ), G4 fun p q r s => inner ℝ ((m.c (md b q)) ((m.a (md a p)) m.Ψ)) ((m.c (md b s)) ((m.a (md a r)) m.Ψ))
    have k := (h 0 1).add (h 1 0)
    --> m : SpinOrbitals σ k✝
    --> k : G4 fun p q r s => inner ℝ ((m.c (md 1 q)) ((m.a (md 0 p)) m.Ψ)) ((m.c (md 1 s)) ((m.a (md 0 r)) m.Ψ)) + inner ℝ ((m.c (md 0 q)) ((m.a (md 1 p)) m.Ψ)) ((m.c (md 0 s)) ((m.a (md 1 r)) m.Ψ))
    exact ((G4.v fun p q=>m.c (md 0 q) (m.a (md 0 p) m.Ψ)-m.c (md 1 q) (m.a (md 1 p) m.Ψ)).add (k.add k)).cg fun p q r s=>by
      --> p q r s : ℕ  ⊢ (long)
      have e (x y a b) := m.Γ_swap_right x y (md a q) (md b r)
      --> e : ∀ (x y a b : ℕ), m.Γ x y (md a q) (md b r) = -m.Γ x y (md b r) (md a q)  ⊢ (long)
      simp only [inner_sub_left,inner_sub_right,m.G,d0,d1,d2,hγ,hΓ,e]; ring
  have symm0 (p q r s) : Γ q p s r=Γ p q r s := by
    have e (x y a b) := m.Γ_swap_right x y (md a s) (md b r)
    --> e : ∀ (x y a b : ℕ), m.Γ x y (md a s) (md b r) = -m.Γ x y (md b r) (md a s)
    have f (x y a b) := m.Γ_swap_left (md a q) (md b p) x y
    --> f : ∀ (x y a b : ℕ), m.Γ (md a q) (md b p) x y = -m.Γ (md b p) (md a q) x y
    simp only [hΓ,e,f]; /-> ⊢ - -m.Γ (md 0 p) (md 0 q) (md 0 r) (md 0 s) + - -m.Γ (md 1 p) (md 0 q) (md 1 r) (md 0 s) + (- -m.Γ (md 0 p) (md 1 q) (md 0 r) (md 1 s) + - -m.Γ (md 1 p) (md 1 q) (md 1 r) (md 1 s)) = m.Γ (md 0 p) (md 0 q) (md 0 r) (md 0 s) + m.Γ (md 0 p) (md 1 q) (md 0 r) (md 1 s) + (m.Γ (md 1 p) (md 0 q) (md 1 r) (md 0 s) + m.Γ (md 1 p) (md 1 q) (md 1 r) (md 1 s)) -/ ring
  have h := (sw0 (n:=n) fun p q r s=>-(1/2)*(W p q r s/2-co2 Z1 Z2 Z3 p q r s)*Γ p q r s).trans (sw2 _)
  --> h : (S4 n fun p q r s => -(1 / 2) * (W p q r s / 2 - co2 Z1 Z2 Z3 p q r s) * Γ p q r s) = S4 n fun p q r s => -(1 / 2) * (W q p s r / 2 - co2 Z1 Z2 Z3 q p s r) * Γ q p s r
  have h := congrArg₂ (·+·) h (((((Eq.refl (S4 n fun p q r s=>(1) * Z1 p q r s*Γ r s p q)).trans (sw1 _)).trans (sw2 _)).trans (sw0 _)).trans (sw1 _))
  --> h : (… + S4 n fun p q r s => 1 * Z1 p q r s * Γ r s p q) = (S4 n …) + S4 n fun p q r s => 1 * Z1 r s p q * Γ p q r s
  have h := congrArg₂ (·+·) h (((Eq.refl (S4 n fun p q r s=>(1) * Z2 p q r s*Γ p s q r)).trans (sw2 _)).trans (sw1 _))
  --> h : (… + S4 n fun p q r s => 1 * Z2 p q r s * Γ p s q r) = (… + …) + S4 n fun p q r s => 1 * Z2 p r s q * Γ p q r s
  have h := congrArg₂ (·+·) h (((Eq.refl (S4 n fun p q r s=>(-1) * Z3 p q r s*Γ p s q r)).trans (sw2 _)).trans (sw1 _))
  --> h : (… + S4 n fun p q r s => -1 * Z3 p q r s * Γ p s q r) = (… + …) + S4 n fun p q r s => -1 * Z3 p r s q * Γ p q r s
  have h := congrArg₂ (·+·) h ((((Eq.refl (S4 n fun p q r s=>(-2) * Z3 p q r s*Γ p s r q)).trans (sw1 _)).trans (sw2 _)).trans (sw1 _))
  --> h : (… + S4 n fun p q r s => -2 * Z3 p q r s * Γ p s r q) = (… + …) + S4 n fun p q r s => -2 * Z3 p s r q * Γ p q r s
  have h := congrArg₂ (·+·) h (((((Eq.refl (S4 n fun p q r s=>(-2) * Z1 p q r s * kd p r*γ s q)).trans (sw0 _)).trans (sw2 _)).trans (sw1 _)).trans (sw0 _))
  --> h : (… + S4 n fun p q r s => -2 * Z1 p q r s * kd p r * γ s q) = (… + …) + S4 n fun p q r s => -2 * Z1 r q s p * kd r s * γ p q
  have h := congrArg₂ (·+·) h (((Eq.refl (S4 n fun p q r s=>(-2) * Z1 p q r s * kd q s*γ r p)).trans (sw1 _)).trans (sw0 _))
  --> h : (… + S4 n fun p q r s => -2 * Z1 p q r s * kd q s * γ r p) = (… + …) + S4 n fun p q r s => -2 * Z1 q r p s * kd r s * γ p q
  have h := congrArg₂ (·+·) h ((((Eq.refl (S4 n fun p q r s=>(1) * Z1 p q r s * kd p s*γ r q)).trans (sw0 _)).trans (sw1 _)).trans (sw0 _))
  --> h : (… + S4 n fun p q r s => 1 * Z1 p q r s * kd p s * γ r q) = (… + …) + S4 n fun p q r s => 1 * Z1 r q p s * kd r s * γ p q
  have h := congrArg₂ (·+·) h ((((Eq.refl (S4 n fun p q r s=>(1) * Z1 p q r s * kd q r*γ s p)).trans (sw2 _)).trans (sw1 _)).trans (sw0 _))
  --> h : (… + S4 n fun p q r s => 1 * Z1 p q r s * kd q r * γ s p) = (… + …) + S4 n fun p q r s => 1 * Z1 q r s p * kd r s * γ p q
  have h := congrArg₂ (·+·) h ((Eq.refl (S4 n fun p q r s=>(1) * Z2 p q r s * kd q s*γ p r)).trans (sw1 _))
  --> h : (… + S4 n fun p q r s => 1 * Z2 p q r s * kd q s * γ p r) = (… + …) + S4 n fun p q r s => 1 * Z2 p r q s * kd r s * γ p q
  have h := congrArg₂ (·+·) h ((Eq.refl (S4 n fun p q r s=>(3) * Z3 p q r s * kd q s*γ p r)).trans (sw1 _))
  --> h : (… + S4 n fun p q r s => 3 * Z3 p q r s * kd q s * γ p r) = (… + …) + S4 n fun p q r s => 3 * Z3 p r q s * kd r s * γ p q
  have h := congrArg₂ (·+·) h (((((Eq.refl (S4 n fun p q r s=>(-1) * Z2 p q r s * sh p q*γ r s)).trans (sw1 _)).trans (sw2 _)).trans (sw0 _)).trans (sw1 _))
  --> h : (… + S4 n fun p q r s => -1 * Z2 p q r s * sh p q * γ r s) = (… + …) + S4 n fun p q r s => -1 * Z2 r s p q * sh r s * γ p q
  have h := congrArg₂ (·+·) h (Eq.refl (S4 n fun p q r s=>(-1) * Z2 p q r s * sh r s*γ p q))
  --> h : (… + S4 n fun p q r s => -1 * Z2 p q r s * sh r s * γ p q) = (… + …) + S4 n fun p q r s => -1 * Z2 p q r s * sh r s * γ p q
  have k := add_nonneg (add_nonneg (add_nonneg (mul_nonneg (by norm_num:(0:ℝ)≤ 1/2) (P _ _ C.1)) (Q _ _ C.2.1)) (add_nonneg (G _ _ C.2.2.1) (T _ _ C.2.2.2))) (sub_nonneg.2 h.le)
  --> m : SpinOrbitals σ k✝
  refine k.trans_eq ?_
  rw [div_eq_inv_mul (S4 _ _)]
  simp only [S4m,S4a,S4s]
  refine S4c fun p _ q _ r _ s _=>?_
  --> p : ℕ;  x✝³ : p < n;  q : ℕ;  x✝² : q < n;  r : ℕ;  x✝¹ : r < n;  s : ℕ;  x✝ : s < n  ⊢ (long)
  simp only [symm0 p q r s,co2,co1,co0]; ring
def rd1 (ψ:Config 14→ℝ) (f g:(Space→ℝ)) := ∑ a∈range 2,spinRdm₁ 7 ψ a f g
def rd2 (ψ:Config 14→ℝ) (f f' g g':(Space→ℝ)) := ∑ a∈range 2,∑ b∈range 2,spinRdm₂ 7 ψ a b f f' g g'
lemma sdp1 (C:Cert n W Z1 Z2 Z3) (sh) {ψ:Config 14→ℝ} (hP:Pauli 7 ψ) (hψ:Rapid ψ) (h1:∫ x,ψ x^2=1) {f:ℕ→(Space→ℝ)} (hf:∀ i,Rapid (f i))
    (hS:psd (n*2) fun i j=>kd i j-kd (i%2) (j%2)*ip (f (i/2)) (f (j/2))) :
    0≤ S4 n (fun p q r s=>W p q r s*rd2 ψ (f p) (f q) (f r) (f s))/2+(∑ p∈range n,∑ q∈range n,(∑ r∈range n,∑ s∈range n,co1 Z1 Z2 Z3 sh p q r s)*rd1 ψ (f p) (f q))+S4 n (co0 Z1 Z2 sh) := by
  obtain ⟨m,A,B⟩ := exists_spinOrbitals (n:=n*2) (·%2) (f:=fun i=>f (i/2)) (by omega:7≤ 14) hP hψ h1 (fun _ _=>hf _) hS
  --> m : SpinOrbitals (fun x => x % 2) (spinCount 14 7)
  --> A : ∀ p < n * 2, ∀ q < n * 2, p % 2 = q % 2 → m.γ p q = spinRdm₁ 7 ψ (p % 2) (f (p / 2)) (f (q / 2))
  --> B : ∀ p < n * 2, ∀ q < n * 2, ∀ r < n * 2, ∀ s < n * 2, p % 2 = r % 2 → q % 2 = s % 2 → m.Γ p q r s = spinRdm₂ 7 ψ (p % 2) (q % 2) (f (p / 2)) (f (q / 2)) (f (r / 2)) (f (s / 2))
  refine (sdp0 C sh m _ _ (fun _ _=>rfl) (fun _ _ _ _=>rfl)).trans_eq ?_
  --> ⊢ ((S4 n fun p q r s => W p q r s * ∑ a ∈ range 2, ∑ b ∈ range 2, m.Γ (md a p) (md b q) (md a r) (md b s)) / 2 + S4 n fun p q r s => co1 Z1 Z2 Z3 sh p q r s * ∑ a ∈ range 2, m.γ (md a p) (md a q)) + S4 n (co0 Z1 Z2 sh) = …
  have a {a} (h:a∈range 2) (p) : md a p%2=a := by simp at h; unfold md; /-> h : a ≤ 1  ⊢ (2 * p + a) % 2 = a -/ omega
  have b {a} (h:a∈range 2) (p) : md a p/2=p := by simp at h; unfold md; /-> h : a ≤ 1  ⊢ (2 * p + a) / 2 = p -/ omega
  have c {a p} (h:a∈range 2) (k:p<n) : md a p<n*2 := by simp at h; unfold md; /-> h : a ≤ 1  ⊢ 2 * p + a < n * 2 -/ omega
  congr 2
  --> ⊢ (S4 n fun p q r s => W p q r s * ∑ a ∈ range 2, ∑ b ∈ range 2, m.Γ (md a p) (md b q) (md a r) (md b s)) / 2 = (S4 n fun p q r s => W p q r s * rd2 ψ (f p) (f q) (f r) (f s)) / 2
  · congr 1; refine S4c fun p hp q hq r hr s hs=>congrArg _ (sum_congr rfl fun _ x=>sum_congr rfl fun _ y=>?_)
    --> p : ℕ;  hp : p < n;  q : ℕ;  hq : q < n;  r : ℕ;  hr : r < n;  s : ℕ;  hs : s < n;  x : x✝¹ ∈ range 2
    --> y : x✝ ∈ range 2
    --> ⊢ m.Γ (md x✝¹ p) (md x✝ q) (md x✝¹ r) (md x✝ s) = spinRdm₂ 7 ψ x✝¹ x✝ (f p) (f q) (f r) (f s)
    rw [B _ (c x hp) _ (c y hq) _ (c x hr) _ (c y hs)] <;> simp only [a x,a y,b x,b y]
  --> ⊢ (S4 n fun p q r s => co1 Z1 Z2 Z3 sh p q r s * ∑ a ∈ range 2, m.γ (md a p) (md a q)) = ∑ p ∈ range n, ∑ q ∈ range n, (∑ r ∈ range n, ∑ s ∈ range n, co1 Z1 Z2 Z3 sh p q r s) * rd1 ψ (f p) (f q)
  · simp only [sum_mul]; refine S4c fun p hp q hq r hr s hs=>congrArg _ (sum_congr rfl fun _ x=>?_)
    --> p : ℕ;  hp : p < n;  q : ℕ;  hq : q < n;  r : ℕ;  hr : r < n;  s : ℕ;  hs : s < n;  x : x✝ ∈ range 2
    --> ⊢ m.γ (md x✝ p) (md x✝ q) = spinRdm₁ 7 ψ x✝ (f p) (f q)
    rw [A _ (c x hp) _ (c x hq)] <;> simp only [a x,b x]
end
end
end

-- Module Eng
section
noncomputable section
open QM Real Finset Numerics
lemma exp_aux {s S:ℝ} (h:|s|≤ S) : exp s - s ≤  exp S - S := by
  have a : exp s - s ≤  exp |s| - |s| := by
    rcases abs_cases s with ⟨e,k⟩|⟨e,k⟩ <;> rw [e]
    have := self_le_sinh_iff.2 (neg_nonneg.2 k.le); rw [sinh_eq,neg_neg] at this; linarith
  have b : exp S = exp |s| *exp (S-|s|) := by rw [← exp_add]; simp
  nlinarith [add_one_le_exp (S-|s|),one_le_exp (abs_nonneg s)]
lemma dot3 {a b c H:ℝ} (ha:|a|≤ H) (hb:|b|≤ H) (hc:|c|≤ H) (u v w:ℝ) : |u*a+v*b+w*c| ≤  H*(|u|+|v|+|w|) := by
  refine (abs_add_three ..).trans ?_
  --> ⊢ |u * a| + |v * b| + |w * c| ≤ H * (|u| + |v| + |w|)
  simp only [abs_mul]; /-> ⊢ |u| * |a| + |v| * |b| + |w| * |c| ≤ H * (|u| + |v| + |w|) -/ nlinarith [abs_nonneg u,abs_nonneg v,abs_nonneg w]
def InC (X Y Z H:ℝ) (x:Space) := |x 0-X|≤ H ∧ |x 1-Y|≤ H ∧ |x 2-Z|≤ H
def gE (g:Ga) (X Y Z:ℝ) := exp (-g.a*dsq X Y Z g.x g.y g.z)
lemma cell1 (g:Ga) {X Y Z H x} (h:InC X Y Z H x) : gE g X Y Z*cell0 g.c g.a H (|X-g.x|+|Y-g.y|+|Z-g.z|) -
    (gE g X Y Z*g.c*(2*g.a)*(X-g.x)*(x 0-X)+gE g X Y Z*g.c*(2*g.a)*(Y-g.y)*(x 1-Y)+gE g X Y Z*g.c*(2*g.a)*(Z-g.z)*(x 2-Z)) ≤  gf g x := by
  obtain ⟨a,b,c⟩ := h
  --> a : |x.ofLp 0 - X| ≤ H;  b : |x.ofLp 1 - Y| ≤ H;  c : |x.ofLp 2 - Z| ≤ H
  have p := g.pos
  --> p : 0 < g.a
  have d := dot3 a b c (X-g.x) (Y-g.y) (Z-g.z)
  --> d : |(X - g.x) * (x.ofLp 0 - X) + (Y - g.y) * (x.ofLp 1 - Y) + (Z - g.z) * (x.ofLp 2 - Z)| ≤ H * (|X - g.x| + |Y - g.y| + |Z - g.z|)
  set s := (X-g.x)*(x 0-X)+(Y-g.y)*(x 1-Y)+(Z-g.z)*(x 2-Z) with hs
  generalize |X-g.x|+|Y-g.y|+|Z-g.z|=T at *
  --> T : ℝ;  d : |s| ≤ H * T  ⊢ gE g X Y Z * cell0 g.c g.a H T - … ≤ gf g x
  set q := (x 0-X)^2+(x 1-Y)^2+(x 2-Z)^2 with hq
  have f {t:ℝ} (h:|t|≤ H) : t^2≤ H^2 := sq_le_sq' (abs_le.1 h).1 (abs_le.1 h).2
  have q1 : q≤ 3*H^2 := by linarith [f a,f b,f c]
  have q0 : 0≤ g.a*q := by positivity
  have e : gf g x = g.c*(gE g X Y Z*exp (-(2*g.a*s)-g.a*q)) := by
    rw [gf,gE,← exp_add,nsq]; congr 2; simp only [dsq,Ga.p,pt0,pt1,pt2,hs,hq]; /-> ⊢ -g.a * ((x.ofLp 0 - g.x) ^ 2 + (x.ofLp 1 - g.y) ^ 2 + (x.ofLp 2 - g.z) ^ 2) = -g.a * ((X - g.x) ^ 2 + (Y - g.y) ^ 2 + (Z - g.z) ^ 2) + (-(2 * g.a * ((X - g.x) * (x.ofLp 0 - X) + (Y - g.y) * (x.ofLp 1 - Y) + (Z - g.z) * (x.ofLp 2 - Z))) - g.a * ((x.ofLp 0 - X) ^ 2 + (x.ofLp 1 - Y) ^ 2 + (x.ofLp 2 - Z) ^ 2)) -/ ring
  have k : cell0 g.c g.a H T - g.c*(2*g.a*s) ≤  g.c*exp (-(2*g.a*s)-g.a*q) := by
    unfold cell0; split_ifs with k
    --> k : 0 ≤ g.c
    --> ⊢ g.c * (1 - 3 * g.a * H ^ 2) - g.c * (2 * g.a * s) ≤ g.c * rexp (-(2 * g.a * s) - g.a * q)
    · rw [← mul_sub]; refine mul_le_mul_of_nonneg_left ?_ k
      --> ⊢ 1 - 3 * g.a * H ^ 2 - 2 * g.a * s ≤ rexp (-(2 * g.a * s) - g.a * q)
      linarith [add_one_le_exp (-(2*g.a*s)-g.a*q),mul_le_mul_of_nonneg_left q1 p.le]
    --> k : ¬0 ≤ g.c
    --> ⊢ g.c * (rexp (2 * g.a * H * T) - 2 * g.a * H * T) - g.c * (2 * g.a * s) ≤ g.c * rexp (-(2 * g.a * s) - g.a * q)
    · rw [← mul_sub]; refine mul_le_mul_of_nonpos_left ?_ (not_le.1 k).le
      --> ⊢ rexp (-(2 * g.a * s) - g.a * q) ≤ rexp (2 * g.a * H * T) - 2 * g.a * H * T - 2 * g.a * s
      have := exp_aux (s:= -(2*g.a*s)) (S:=2*g.a*H*T) (by rw [abs_neg,abs_mul,abs_of_pos (by positivity),mul_assoc _ H]; /-> ⊢ 2 * g.a * |s| ≤ 2 * g.a * (H * T) -/ gcongr)
      --> this : rexp (-(2 * g.a * s)) - -(2 * g.a * s) ≤ rexp (2 * g.a * H * T) - 2 * g.a * H * T
      linarith [exp_le_exp.2 (sub_le_self (-(2*g.a*s)) q0)]
  have := mul_le_mul_of_nonneg_left k (show 0≤ gE g X Y Z from (exp_pos _).le)
  --> this : gE g X Y Z * (cell0 g.c g.a H T - g.c * (2 * g.a * s)) ≤ gE g X Y Z * (g.c * rexp (-(2 * g.a * s) - g.a * q))
  rw [e]; generalize exp (-(2*g.a*s)-g.a*q)=E at *; rw [hs] at this; /-> E : ℝ;  e : gf g x = g.c * (gE g X Y Z * E);  k : cell0 g.c g.a H T - g.c * (2 * g.a * s) ≤ g.c * E;  this : gE g X Y Z * (cell0 g.c g.a H T - g.c * (2 * g.a * ((X - g.x) * (x.ofLp 0 - X) + (Y - g.y) * (x.ofLp 1 - Y) + (Z - g.z) * (x.ofLp 2 - Z)))) ≤ gE g X Y Z * (g.c * E)  ⊢ … ≤ g.c * (gE g X Y Z * E) -/ linarith
def clow (n:ℕ) (g:ℕ→Ga) (X Y Z H:ℝ) := (∑ j∈range n,gE (g j) X Y Z*cell0 (g j).c (g j).a H (|X-(g j).x|+|Y-(g j).y|+|Z-(g j).z|)) - H*(|∑ j∈range n,gE (g j) X Y Z*(g j).c*(2*(g j).a)*(X-(g j).x)|+|∑ j∈range n,gE (g j) X Y Z*(g j).c*(2*(g j).a)*(Y-(g j).y)|+|∑ j∈range n,gE (g j) X Y Z*(g j).c*(2*(g j).a)*(Z-(g j).z)|)
lemma clow_le (n g) {X Y Z H x} (h:InC X Y Z H x) : clow n g X Y Z H ≤  gs n g x := by
  refine le_trans ?_ (sum_le_sum fun j _=>cell1 (g j) h)
  --> ⊢ clow n g X Y Z H ≤ ∑ i ∈ range n, (gE (g i) X Y Z * cell0 (g i).c (g i).a H (|X - (g i).x| + |Y - (g i).y| + |Z - (g i).z|) - (gE (g i) X Y Z * (g i).c * (2 * (g i).a) * (X - (g i).x) * (x.ofLp 0 - X) + gE (g i) X Y Z * (g i).c * (2 * (g i).a) * (Y - (g i).y) * (x.ofLp 1 - Y) + gE (g i) X Y Z * (g i).c * (2 * (g i).a) * (Z - (g i).z) * (x.ofLp 2 - Z)))
  simp only [sum_sub_distrib,sum_add_distrib,← sum_mul]
  --> ⊢ clow n g X Y Z H ≤ ∑ x ∈ range n, gE (g x) X Y Z * cell0 (g x).c (g x).a H (|X - (g x).x| + |Y - (g x).y| + |Z - (g x).z|) - ((∑ i ∈ range n, …) * (x.ofLp 0 - X) + (∑ i ∈ range n, …) * (x.ofLp 1 - Y) + (∑ i ∈ range n, …) * (x.ofLp 2 - Z))
  exact sub_le_sub_left ((le_abs_self _).trans (dot3 h.1 h.2.1 h.2.2 _ _ _)) _
lemma tri_fast (n) (g:ℕ→ℕ→Ga) (h:Ga) : (triS n fun k l=>(g k l).ap ovl h)=h.c*triS n fun k l=>(g k l).c*cub ((g k l).a+h.a)*exp (-((g k l).a*h.a/((g k l).a+h.a))*(((g k l).x-h.x)*((g k l).x-h.x)+((g k l).y-h.y)*((g k l).y-h.y)+((g k l).z-h.z)*((g k l).z-h.z))) := by
  have m (c) (F:ℕ→ℕ→ℝ) : c*triS n F=triS n fun k l=>c*F k l := by simp only [triS,mul_sum,mul_add,mul_left_comm c]
  rw [m]; congr 1; ext k l; simp only [Ga.ap,ovl,mulc,dsq,sq]; /-> k l : ℕ  ⊢ (g k l).c * h.c * … * cub ((g k l).a + h.a) = h.c * ((g k l).c * cub ((g k l).a + h.a) * rexp (-((g k l).a * h.a / ((g k l).a + h.a)) * (((g k l).x - h.x) * ((g k l).x - h.x) + ((g k l).y - h.y) * ((g k l).y - h.y) + ((g k l).z - h.z) * ((g k l).z - h.z)))) -/ ring
def far (g:Ga) (R X Y Z H:ℝ) : ℕ := if X+H < g.x-|R| ∨ g.x+|R| < X-H ∨ Y+H < g.y-|R| ∨ g.y+|R| < Y-H ∨ Z+H < g.z-|R| ∨ g.z+|R| < Z-H then 1 else 0
def clow2 (n:ℕ) (g:ℕ→Ga) (R:ℕ→ℝ) (X Y Z H:ℝ) :=
  let z (j:ℕ) (v:ℝ) : ℝ := if far (g j) (R j) X Y Z H=1 then 0 else v
  let e (j:ℕ) := z j (gE (g j) X Y Z)
  let f (j:ℕ) := z j (e j*(g j).c*(2*(g j).a))
  (∑ j∈range n,z j (e j*cell0 (g j).c (g j).a H (|X-(g j).x|+|Y-(g j).y|+|Z-(g j).z|))) - H*(|∑ j∈range n,z j (f j*(X-(g j).x))|+|∑ j∈range n,z j (f j*(Y-(g j).y))|+|∑ j∈range n,z j (f j*(Z-(g j).z))|)
def ferr (n:ℕ) (g:ℕ→Ga) (R:ℕ→ℝ) := ∑ j∈range n,|(g j).c| *exp (-(g j).a*|R j|^2)
lemma clow2_le (n g R) {X Y Z H x} (h:InC X Y Z H x) : clow2 n g R X Y Z H ≤ gs n g x+ferr n g R := by
  let g' (j) : Ga := {g j with c:=if far (g j) (R j) X Y Z H=1 then 0 else (g j).c}
  have e : clow2 n g R X Y Z H=clow n g' X Y Z H := by
    simp only [clow2,clow]
    refine congrArg₂ _ ?_ (congrArg _ (congrArg₂ _ (congrArg₂ _ (congrArg _ ?_) (congrArg _ ?_)) (congrArg _ ?_))) <;>
      refine sum_congr rfl fun j _=>?_ <;> by_cases k:far (g j) (R j) X Y Z H=1 <;> simp [g',k,gE,cell0]
  rw [e]; refine (clow_le n g' h).trans ?_
  --> ⊢ gs n g' x ≤ gs n g x + ferr n g R
  rw [gs,gs,ferr,← sum_add_distrib]; refine sum_le_sum fun j _=>?_
  --> j : ℕ;  x✝ : j ∈ range n  ⊢ gf (g' j) x ≤ gf (g j) x + |(g j).c| * rexp (-(g j).a * |R j| ^ 2)
  by_cases k:far (g j) (R j) X Y Z H=1
  --> k : far (g j) (R j) X Y Z H = 1
  · have d : |R j| ≤ ‖x-(g j).p‖ := by
      have q (i) : |x i-(g j).p i| ≤ ‖x-(g j).p‖ := PiLp.norm_apply_le (x-(g j).p) i
      obtain ⟨a,b⟩ := abs_le.1 (q 0); obtain ⟨c,d⟩ := abs_le.1 (q 1); obtain ⟨e,f⟩ := abs_le.1 (q 2)
      --> a : -‖x - (g j).p‖ ≤ x.ofLp 0 - (g j).p.ofLp 0;  b : x.ofLp 0 - (g j).p.ofLp 0 ≤ ‖x - (g j).p‖
      --> c : -‖x - (g j).p‖ ≤ x.ofLp 1 - (g j).p.ofLp 1;  d : x.ofLp 1 - (g j).p.ofLp 1 ≤ ‖x - (g j).p‖
      --> e : -‖x - (g j).p‖ ≤ x.ofLp 2 - (g j).p.ofLp 2;  f : x.ofLp 2 - (g j).p.ofLp 2 ≤ ‖x - (g j).p‖
      generalize ‖x-(g j).p‖=N at *
      --> N : ℝ;  q : ∀ (i : Fin 3), |x.ofLp i - (g j).p.ofLp i| ≤ N;  a : -N ≤ x.ofLp 0 - (g j).p.ofLp 0
      --> b : x.ofLp 0 - (g j).p.ofLp 0 ≤ N;  c : -N ≤ x.ofLp 1 - (g j).p.ofLp 1
      --> d : x.ofLp 1 - (g j).p.ofLp 1 ≤ N;  e : -N ≤ x.ofLp 2 - (g j).p.ofLp 2
      --> f : x.ofLp 2 - (g j).p.ofLp 2 ≤ N  ⊢ |R j| ≤ N
      simp only [Ga.p,pt0,pt1,pt2] at a b c d e f
      --> a : -N ≤ x.ofLp 0 - (g j).x;  b : x.ofLp 0 - (g j).x ≤ N;  c : -N ≤ x.ofLp 1 - (g j).y
      --> d : x.ofLp 1 - (g j).y ≤ N;  e : -N ≤ x.ofLp 2 - (g j).z;  f : x.ofLp 2 - (g j).z ≤ N
      obtain ⟨_,_⟩ := abs_le.1 h.1; obtain ⟨_,_⟩ := abs_le.1 h.2.1; obtain ⟨_,_⟩ := abs_le.1 h.2.2
      --> left✝² : -H ≤ x.ofLp 0 - X;  right✝² : x.ofLp 0 - X ≤ H;  left✝¹ : -H ≤ x.ofLp 1 - Y
      --> right✝¹ : x.ofLp 1 - Y ≤ H;  left✝ : -H ≤ x.ofLp 2 - Z;  right✝ : x.ofLp 2 - Z ≤ H
      unfold far at k; split_ifs at k with w
      --> w : X + H < (g j).x - |R j| ∨ (g j).x + |R j| < X - H ∨ Y + H < (g j).y - |R j| ∨ (g j).y + |R j| < Y - H ∨ Z + H < (g j).z - |R j| ∨ (g j).z + |R j| < Z - H
      --> k : 1 = 1
      rcases w with w|w|w|w|w|w <;> linarith
    have := mul_le_mul (neg_le_abs (g j).c) (exp_le_exp.2 (mul_le_mul_of_nonpos_left (pow_le_pow_left₀ (abs_nonneg _) d 2) (neg_nonpos.2 (g j).pos.le))) (exp_pos _).le (abs_nonneg _)
    --> this : -(g j).c * rexp (-(g j).a * ‖x - (g j).p‖ ^ 2) ≤ |(g j).c| * rexp (-(g j).a * |R j| ^ 2)
    simp only [gf,g',if_pos k,zero_mul]; /-> ⊢ 0 ≤ (g j).c * rexp (-(g j).a * ‖x - (g j).p‖ ^ 2) + |(g j).c| * rexp (-(g j).a * |R j| ^ 2) -/ linarith
  --> k : ¬far (g j) (R j) X Y Z H = 1
  · simp only [g',if_neg k]; /-> ⊢ gf { c := (g j).c, a := (g j).a, x := (g j).x, y := (g j).y, z := (g j).z, pos := ⋯ } x ≤ … -/ exact le_add_of_nonneg_right (by positivity)
lemma octree (n g) (e:ℝ) (N:ℕ) (K:ℕ→ℕ) (X Y Z H R:ℕ→ℝ)
    (h:∀ i<N,(K i≠0 ∨ 0≤ e+clow2 n g R (X i) (Y i) (Z i) (H i)-ferr n g R) ∧ (K i=0 ∨ i<K i ∧ K i+8≤ N ∧ ∀ u:ℕ,u<2→∀ v:ℕ,v<2→∀ t:ℕ,t<2→
      2*H (K i+4*u+2*v+t)=H i ∧ X (K i+4*u+2*v+t)=X i+(2*(u:ℝ)-1)*H (K i+4*u+2*v+t) ∧ Y (K i+4*u+2*v+t)=Y i+(2*(v:ℝ)-1)*H (K i+4*u+2*v+t) ∧ Z (K i+4*u+2*v+t)=Z i+(2*(t:ℝ)-1)*H (K i+4*u+2*v+t)))
    (o:0<N ∧ ∑ j∈range n,|(g j).c| *exp (-(g j).a*max 0 (H 0-(|X 0-(g j).x|+|Y 0-(g j).y|+|Z 0-(g j).z|))^2) ≤  e) (x) : 0≤ e+gs n g x := by
  have sp {x X H:ℝ} (h:|x-X|≤ H) : ∃ u:ℕ,u<2 ∧ ∀ h,2*h=H→|x-(X+(2*(u:ℝ)-1)*h)|≤ h := by
    rw [abs_le] at h
    --> h : -H ≤ x - X ∧ x - X ≤ H
    rcases le_total x X with k|k
    --> k : x ≤ X
    · exact ⟨0,by omega,fun _ _=>by rw [abs_le]; push_cast; /-> x✝ : 2 * x✝¹ = H  ⊢ -x✝¹ ≤ x - (X + (2 * 0 - 1) * x✝¹) ∧ x - (X + (2 * 0 - 1) * x✝¹) ≤ x✝¹ -/ constructor <;> linarith⟩
    --> k : X ≤ x
    · exact ⟨1,by omega,fun _ _=>by rw [abs_le]; push_cast; /-> x✝ : 2 * x✝¹ = H  ⊢ -x✝¹ ≤ x - (X + (2 * 1 - 1) * x✝¹) ∧ x - (X + (2 * 1 - 1) * x✝¹) ≤ x✝¹ -/ constructor <;> linarith⟩
  have A (m) : ∀ i<N,N≤ i+m→InC (X i) (Y i) (Z i) (H i) x→0≤ e+gs n g x := by
    induction m with
    --> ⊢ ∀ i < N, N ≤ i + 0 → InC (X i) (Y i) (Z i) (H i) x → 0 ≤ e + gs n g x
    | zero => intros; /-> a✝² : i✝ < N;  a✝¹ : N ≤ i✝ + 0;  a✝ : InC (X i✝) (Y i✝) (Z i✝) (H i✝) x -/ omega
    | succ m ih =>
      --> ih : ∀ i < N, N ≤ i + m → InC (X i) (Y i) (Z i) (H i) x → 0 ≤ e + gs n g x
      --> ⊢ ∀ i < N, N ≤ i + (m + 1) → InC (X i) (Y i) (Z i) (H i) x → 0 ≤ e + gs n g x
      intro i hi hm c
      --> i : ℕ;  hi : i < N;  hm : N ≤ i + (m + 1);  c : InC (X i) (Y i) (Z i) (H i) x
      obtain ⟨a,b|⟨b,b',d⟩⟩ := h i hi
      --> a : K i ≠ 0 ∨ 0 ≤ e + clow2 n g R (X i) (Y i) (Z i) (H i) - ferr n g R;  b : K i = 0
      · linarith [a.resolve_left (not_not.2 b),clow2_le n g R c]
      --> a : K i ≠ 0 ∨ 0 ≤ e + clow2 n g R (X i) (Y i) (Z i) (H i) - ferr n g R;  b : i < K i
      --> b' : K i + 8 ≤ N
      --> d : ∀ u < 2, ∀ v < 2, ∀ t < 2, 2 * H (K i + 4 * u + 2 * v + t) = H i ∧ X (K i + 4 * u + 2 * v + t) = X i + (2 * ↑u - 1) * H (K i + 4 * u + 2 * v + t) ∧ Y (K i + 4 * u + 2 * v + t) = Y i + (2 * ↑v - 1) * H (K i + 4 * u + 2 * v + t) ∧ Z (K i + 4 * u + 2 * v + t) = Z i + (2 * ↑t - 1) * H (K i + 4 * u + 2 * v + t)
      obtain ⟨u,hu,U⟩ := sp c.1; obtain ⟨v,hv,V⟩ := sp c.2.1; obtain ⟨t,ht,T⟩ := sp c.2.2
      --> u : ℕ;  hu : u < 2;  U : ∀ (h : ℝ), 2 * h = H i → |x.ofLp 0 - (X i + (2 * ↑u - 1) * h)| ≤ h;  v : ℕ
      --> hv : v < 2;  V : ∀ (h : ℝ), 2 * h = H i → |x.ofLp 1 - (Y i + (2 * ↑v - 1) * h)| ≤ h;  t : ℕ
      --> ht : t < 2;  T : ∀ (h : ℝ), 2 * h = H i → |x.ofLp 2 - (Z i + (2 * ↑t - 1) * h)| ≤ h
      obtain ⟨d,d1,d2,d3⟩ := d u hu v hv t ht
      --> d : 2 * H (K i + 4 * u + 2 * v + t) = H i
      --> d1 : X (K i + 4 * u + 2 * v + t) = X i + (2 * ↑u - 1) * H (K i + 4 * u + 2 * v + t)
      --> d2 : Y (K i + 4 * u + 2 * v + t) = Y i + (2 * ↑v - 1) * H (K i + 4 * u + 2 * v + t)
      --> d3 : Z (K i + 4 * u + 2 * v + t) = Z i + (2 * ↑t - 1) * H (K i + 4 * u + 2 * v + t)
      refine ih (K i+4*u+2*v+t) (by omega) (by omega) ?_
      --> ⊢ InC (X (K i + 4 * u + 2 * v + t)) (Y (K i + 4 * u + 2 * v + t)) (Z (K i + 4 * u + 2 * v + t)) (H (K i + 4 * u + 2 * v + t)) x
      rw [d1,d2,d3]; /-> ⊢ InC (X i + (2 * ↑u - 1) * H (K i + 4 * u + 2 * v + t)) (Y i + (2 * ↑v - 1) * H (K i + 4 * u + 2 * v + t)) (Z i + (2 * ↑t - 1) * H (K i + 4 * u + 2 * v + t)) (H (K i + 4 * u + 2 * v + t)) x -/ exact ⟨U _ d,V _ d,T _ d⟩
  by_cases c:InC (X 0) (Y 0) (Z 0) (H 0) x
  --> c : InC (X 0) (Y 0) (Z 0) (H 0) x
  · exact A N 0 o.1 (by omega) c
  --> c : ¬InC (X 0) (Y 0) (Z 0) (H 0) x
  suffices -gs n g x≤ e by linarith
  rw [gs,← sum_neg_distrib]; refine le_trans (sum_le_sum fun j _=>?_) o.2
  --> j : ℕ;  x✝ : j ∈ range n
  --> ⊢ -gf (g j) x ≤ |(g j).c| * rexp (-(g j).a * max 0 (H 0 - (|X 0 - (g j).x| + |Y 0 - (g j).y| + |Z 0 - (g j).z|)) ^ 2)
  generalize g j=G
  --> G : Ga  ⊢ -gf G x ≤ |G.c| * rexp (-G.a * max 0 (H 0 - (|X 0 - G.x| + |Y 0 - G.y| + |Z 0 - G.z|)) ^ 2)
  rw [gf,← neg_mul]; refine mul_le_mul (neg_le_abs _) (exp_le_exp.2 ?_) (exp_pos _).le (abs_nonneg _)
  --> ⊢ -G.a * ‖x - G.p‖ ^ 2 ≤ -G.a * max 0 (H 0 - (|X 0 - G.x| + |Y 0 - G.y| + |Z 0 - G.z|)) ^ 2
  refine mul_le_mul_of_nonpos_left (pow_le_pow_left₀ (le_max_left ..) (max_le (norm_nonneg _) ?_) 2) (by linarith [G.pos])
  --> ⊢ H 0 - (|X 0 - G.x| + |Y 0 - G.y| + |Z 0 - G.z|) ≤ ‖x - G.p‖
  have k (k) (t) : |x k-t| ≤  ‖x-G.p‖+|t-G.p k| := by
    have : |x k-G.p k|≤ _ := PiLp.norm_apply_le (x-G.p) k
    --> this : |x.ofLp k - G.p.ofLp k| ≤ ‖x - G.p‖
    linarith [abs_sub_le (x k) (G.p k) t,abs_sub_comm t (G.p k)]
  contrapose! c
  --> c : ‖x - G.p‖ < H 0 - (|X 0 - G.x| + |Y 0 - G.y| + |Z 0 - G.z|)  ⊢ InC (X 0) (Y 0) (Z 0) (H 0) x
  have a := k 0 (X 0); have b := k 1 (Y 0); have d := k 2 (Z 0)
  --> a : |x.ofLp 0 - X 0| ≤ ‖x - G.p‖ + |X 0 - G.p.ofLp 0|
  --> b : |x.ofLp 1 - Y 0| ≤ ‖x - G.p‖ + |Y 0 - G.p.ofLp 1|
  --> d : |x.ofLp 2 - Z 0| ≤ ‖x - G.p‖ + |Z 0 - G.p.ofLp 2|
  simp only [Ga.p,pt0,pt1,pt2] at a b c d
  --> c : ‖x - pt G.x G.y G.z‖ < H 0 - (|X 0 - G.x| + |Y 0 - G.y| + |Z 0 - G.z|)
  --> a : |x.ofLp 0 - X 0| ≤ ‖x - pt G.x G.y G.z‖ + |X 0 - G.x|
  --> b : |x.ofLp 1 - Y 0| ≤ ‖x - pt G.x G.y G.z‖ + |Y 0 - G.y|
  --> d : |x.ofLp 2 - Z 0| ≤ ‖x - pt G.x G.y G.z‖ + |Z 0 - G.z|
  refine ⟨?_,?_,?_⟩ <;> linarith [abs_nonneg (X 0-G.x),abs_nonneg (Y 0-G.y),abs_nonneg (Z 0-G.z)]
lemma poinc (g:Ga) (c:g.c=1) {u} (hu:Trial u) : g.a*pv (gf g) u - g.a/cub g.a*ip (gf g) u^2 ≤  (∫ x,gf g x*gradSq u x)/2 := by
  have p := g.pos
  --> p : 0 < g.a
  have h := gaussian_poincare p g.p 1 hu
  --> h : (2 * g.a * ↑1 * ∫ (x : Space), rexp (-g.a * ‖x - g.p‖ ^ 2) * u x ^ 2) - ∑ m ∈ shellsBelow 1, 2 * g.a * (↑1 - ↑(m 0) - ↑(m 1) - ↑(m 2)) * (∫ (x : Space), oscillatorState (fun x => g.a) g.p m x * rexp (-(g.a / 2) * ‖x - g.p‖ ^ 2) * u x) ^ 2 ≤ ∫ (x : Space), rexp (-g.a * ‖x - g.p‖ ^ 2) * gradSq u x
  have e (x) : oscillatorState (fun _=>g.a) g.p ![0,0,0] x*exp (-(g.a/2)*‖x-g.p‖^2)*u x = √(√(g.a/π))^3*(exp (-g.a*‖x-g.p‖^2)*u x) := by
    rw [show -g.a*‖x-g.p‖^2 = -(g.a/2)*‖x-g.p‖^2+ -(g.a/2)*‖x-g.p‖^2 by ring]
    --> ⊢ … = √√(g.a / π) ^ 3 * (rexp (-(g.a / 2) * ‖x - g.p‖ ^ 2 + -(g.a / 2) * ‖x - g.p‖ ^ 2) * u x)
    simp only [nsq,dsq,mul_add,exp_add]
    simp [oscillatorState,oscillatorMode,Fin.prod_univ_three,-sqrt_div,-sqrt_div']; ring
  --> e : ∀ (x : Space), oscillatorState (fun x => g.a) g.p ![0, 0, 0] x * rexp (-(g.a / 2) * ‖x - g.p‖ ^ 2) * u x = √√(g.a / π) ^ 3 * (rexp (-g.a * ‖x - g.p‖ ^ 2) * u x)
  have k : (√(√(g.a/π))^3)^2 = 1/cub g.a := by
    rw [← cub_eq p,pow_right_comm,sq_sqrt (sqrt_nonneg _),one_div,← inv_pow,← sqrt_inv,inv_div]
  simp only [sum_shellsBelow,sum_range_one,Nat.sub_zero,e,integral_const_mul,mul_pow,k] at h
  --> h : … - 2 * g.a * (↑1 - ↑(![0, 0, 0] 0) - ↑(![0, 0, 0] 1) - ↑(![0, 0, 0] 2)) * (1 / cub g.a * (∫ (a : Space), rexp (-g.a * ‖a - g.p‖ ^ 2) * u a) ^ 2) ≤ …
  simp only [pv,ip,gf,c,one_mul]
  --> ⊢ (g.a * ∫ (x : Space), rexp (-g.a * ‖x - g.p‖ ^ 2) * u x ^ 2) - g.a / cub g.a * (∫ (x : Space), rexp (-g.a * ‖x - g.p‖ ^ 2) * u x) ^ 2 ≤ (∫ (x : Space), rexp (-g.a * ‖x - g.p‖ ^ 2) * gradSq u x) / 2
  simp [div_eq_mul_inv] at h ⊢; linarith
def Hq (t e:ℝ) (V u:(Space→ℝ)) := t*Tm u u+e*ip u u+pv V u
lemma base_ineq {n:ℕ} (g:ℕ→Ga) (w:ℕ→ℝ) {V:(Space→ℝ)} {t e:ℝ} (hV:Weight V) (c:∀ j,(g j).c=1) (hw:∀ j,0≤ w j)
    (h1:∀ x,∑ j∈range n,w j*gf (g j) x≤ t) (h2:∀ x,0≤ e+(V x+∑ j∈range n,w j*(g j).a*gf (g j) x)) {u} (hu:Trial u) :
    0≤ Hq t e V u+∑ j∈range n,w j*(g j).a/cub (g j).a*ip (gf (g j)) u^2 := by
  have a := (HI.sum (range n) fun j _=>(HI.of (f:=fun x=>gf (g j) x*gradSq u x) (by fun_prop)).mul (w j)).le ((hT hu).mul t) (.of_forall fun x=>by
    --> x : Space  ⊢ ∑ i ∈ range n, w i * (gf (g i) x * gradSq u x) ≤ t * gradSq u x
    simp only [← mul_assoc,← sum_mul]; /-> ⊢ (∑ i ∈ range n, w i * gf (g i) x) * gradSq u x ≤ t * gradSq u x -/ exact mul_le_mul_of_nonneg_right (h1 x) (by unfold gradSq; /-> ⊢ 0 ≤ ∑ k, pd (unit k) u x ^ 2 -/ positivity))
  --> a : ∑ i ∈ range n, w i * ∫ (x : Space), gf (g i) x * gradSq u x ≤ t * (2 * Tm u u)
  have b := ((((hip hu.rapid hu.rapid).mul e).add (hpv hV hu.rapid)).add (HI.sum (range n) fun j _=>(hpv (gf_rapid (g j)).weight hu.rapid).mul (w j*(g j).a))).pos fun x=>by
    --> x : Space
    --> ⊢ 0 ≤ e * (u x * u x) + V x * u x ^ 2 + ∑ i ∈ range n, w i * (g i).a * (gf (g i) x * u x ^ 2)
    simp only [← mul_assoc,← sum_mul]; /-> ⊢ 0 ≤ e * u x * u x + V x * u x ^ 2 + (∑ i ∈ range n, w i * (g i).a * gf (g i) x) * u x ^ 2 -/ linarith [mul_nonneg (h2 x) (sq_nonneg (u x))]
  --> b : 0 ≤ e * ip u u + pv V u + ∑ i ∈ range n, w i * (g i).a * pv (gf (g i)) u
  have d := sum_le_sum (s:=range n) fun j _=>mul_le_mul_of_nonneg_left (poinc (g j) (c j) hu) (hw j)
  --> d : ∑ i ∈ range n, w i * ((g i).a * pv (gf (g i)) u - (g i).a / cub (g i).a * ip (gf (g i)) u ^ 2) ≤ ∑ i ∈ range n, w i * ((∫ (x : Space), gf (g i) x * gradSq u x) / 2)
  simp only [mul_sub,sum_sub_distrib,← mul_assoc,← mul_div_assoc,← sum_div] at d
  --> d : ∑ x ∈ range n, w x * (g x).a * pv (gf (g x)) u - ∑ x ∈ range n, w x * (g x).a / cub (g x).a * ip (gf (g x)) u ^ 2 ≤ (∑ i ∈ range n, w i * ∫ (x : Space), gf (g i) x * gradSq u x) / 2
  unfold Hq; /-> ⊢ 0 ≤ t * Tm u u + e * ip u u + pv V u + ∑ j ∈ range n, w j * (g j).a / cub (g j).a * ip (gf (g j)) u ^ 2 -/ linarith
def vf (V:(Space→ℝ)) (b:ℕ→Ga) : ℕ→(Space→ℝ) := fun i x=>V x*gf (b i) x
lemma vf_r (n v b i) : Rapid (vf (gs n v) b i) := by unfold vf; /-> ⊢ Rapid fun x => gs n v x * gf (b i) x -/ fun_prop
lemma gmT (b) : Gm (tf b) (bf b) fun i j=>(b i).ap kin (b j) := ⟨fun _=>tg_rapid _,fun _=>gf_rapid _,fun _ _=>ip_tg _ _⟩
lemma gmTT (b) : Gm (tf b) (tf b) fun i j=>(b i).ap kin2 (b j) := ⟨fun _=>tg_rapid _,fun _=>tg_rapid _,fun _ _=>ip_tt _ _⟩
lemma gmV (n v b) : Gm (vf (gs n v) b) (bf b) fun i j=>∑ k∈range n,(v k).ap ovl ((b i).mul (b j)) :=
  ⟨vf_r n v b,fun _=>gf_rapid _,fun i j=>(HI.sum _ fun k _=>hgg _ _).eq fun x=>by simp only [vf,bf,gs,gf_mul,sum_mul,mul_assoc]⟩
lemma gmVV (n v b) : Gm (vf (gs n v) b) (vf (gs n v) b) fun i j=>triS n fun k l=>((v k).mul (v l)).ap ovl ((b i).mul (b j)) :=
  ⟨vf_r n v b,vf_r n v b,fun i j=>(HI.tri _ fun k l=>hgg _ _).eq fun x=>by
    --> ⊢ vf (gs n v) b i x * vf (gs n v) b j x = triS n fun i_1 j_1 => gf ((v i_1).mul (v j_1)) x * gf ((b i).mul (b j)) x
    simp only [gf_mul]; rw [triS_eq fun _ _=>by ring]; simp only [vf,gs,← sum_mul,← mul_sum]; /-> ⊢ (∑ i ∈ range n, gf (v i) x) * gf (b i) x * ((∑ i ∈ range n, gf (v i) x) * gf (b j) x) = ((∑ i ∈ range n, gf (v i) x) * ∑ i ∈ range n, gf (v i) x) * (gf (b i) x * gf (b j) x) -/ ring⟩
lemma gmTV (n v b) : Gm (tf b) (vf (gs n v) b) fun i j=>∑ k∈range n,(b i).ap kin ((v k).mul (b j)) :=
  ⟨fun _=>tg_rapid _,vf_r n v b,fun i j=>by
    --> ⊢ ip (tf b i) (vf (gs n v) b j) = ∑ k ∈ range n, Ga.ap kin (b i) ((v k).mul (b j))
    simp only [← ip_tg]
    --> ⊢ ip (tf b i) (vf (gs n v) b j) = ∑ x ∈ range n, ip (tg (b i)) (gf ((v x).mul (b j)))
    exact (HI.sum _ fun k _=>hip (tg_rapid _) (gf_rapid _)).eq fun x=>by simp only [vf,tf,gs,gf_mul,sum_mul,mul_sum]⟩
/-- `h = (t T + e + V) f`. -/
structure Sd (t e:ℝ) (V f h:(Space→ℝ)) : Prop where
  a : Trial f
  b : Rapid h
  c : ∀ u,Trial u→ip h u = t*Tm f u+ip f (fun x=>(e+V x)*u x)
lemma Sd.lc {t e V} (hV:Slow V) {f h:ℕ→(Space→ℝ)} (H:∀ i,Sd t e V (f i) (h i)) (n c) : Sd t e V (lc n c f) (lc n c h) :=
  ⟨lc_trial fun i=>(H i).a,lc_rapid fun i=>(H i).b,fun u hu=>by
    --> ⊢ ip (_root_.lc n c h) u = t * Tm (_root_.lc n c f) u + ip (_root_.lc n c f) fun x => (e + V x) * u x
    have := hu.rapid
    --> this : Rapid u
    rw [ip_lc (fun i=>(H i).b) hu.rapid,ip_lc (fun i=>(H i).a.rapid) (by fun_prop),show Tm (_root_.lc n c f) u=_ from form₁_sum (by fun_prop) _ _ (fun i _=>(H i).a) hu,mul_sum,← sum_add_distrib]
    --> ⊢ ∑ i ∈ range n, c i * ip (h i) u = ∑ x ∈ range n, (t * (c x * form₁ (fun x => 0) (f x) u) + c x * ip (f x) fun x => (e + V x) * u x)
    exact sum_congr rfl fun i _=>by rw [(H i).c u hu,Tm]; /-> i : ℕ;  x✝ : i ∈ range n  ⊢ c i * (t * form₁ (fun x => 0) (f i) u + ip (f i) fun x => (e + V x) * u x) = t * (c i * form₁ (fun x => 0) (f i) u) + c i * ip (f i) fun x => (e + V x) * u x -/ ring⟩
lemma sd_g (t e) {V h} (hV:Slow V) (g) (E:∀ x,h x=t*tg g x+e*gf g x+V x*gf g x) : Sd t e V (gf g) h :=
  ⟨gf_trial g,by rw [funext E]; fun_prop,fun u hu=>by
    --> ⊢ ip h u = t * Tm (gf g) u + ip (gf g) fun x => (e + V x) * u x
    have := hu.rapid
    --> this : Rapid u
    rw [Tm_gf g hu]
    --> ⊢ ip h u = t * ip (tg g) u + ip (gf g) fun x => (e + V x) * u x
    exact (((hip (tg_rapid g) this).mul t).add (hip (gf_rapid g) (by fun_prop))).eq fun x=>by rw [E]; /-> x : Space  ⊢ (t * tg g x + e * gf g x + V x * gf g x) * u x = t * (tg g x * u x) + gf g x * ((e + V x) * u x) -/ ring⟩
lemma Sd.ex {t e V f h u} (H:Sd t e V f h) (hV:Slow V) (hu:Trial u) : Hq t e V (fun x=>u x-f x) = Hq t e V u-2*ip h u+ip f h := by
  have hf := H.a; have r := hu.rapid; have s := hf.rapid
  --> hf : Trial f;  r : Rapid u;  s : Rapid f
  have A (g) (hg:Trial g) : Tm (fun x=>u x-f x) g = Tm g u-Tm g f := by
    have := form₁_add (V:=fun _=>0) (φ:=fun x=>u x-f x) (by fun_prop) (by fun_prop) hf hg
    --> this : form₁ (fun x => 0) (fun x => u x - f x + f x) g = form₁ (fun x => 0) (fun x => u x - f x) g + form₁ (fun x => 0) f g
    simp only [sub_add_cancel] at this; unfold Tm; rw [form₁_comm (φ:=g),form₁_comm (φ:=g)]; /-> this : form₁ (fun x => 0) (fun x => u x) g = form₁ (fun x => 0) (fun x => u x - f x) g + form₁ (fun x => 0) f g  ⊢ form₁ (fun x => 0) (fun x => u x - f x) g = form₁ (fun x => 0) u g - form₁ (fun x => 0) f g -/ linarith
  have d : Rapid fun x=>u x-f x := by fun_prop
  have B := (((hip d d).mul e).add (hpv hV.weight d)).2.symm.trans <| (((((hip r r).mul e).add (hpv hV.weight r)).sub ((hip s (g:=fun x=>(e+V x)*u x) (by fun_prop)).mul 2)).add (hip s (g:=fun x=>(e+V x)*f x) (by fun_prop))).eq fun x=>by ring
  --> B : ((e * ip (fun x => u x - f x) fun x => u x - f x) + pv V fun x => u x - f x) = (e * ip u u + pv V u - 2 * ip f fun x => (e + V x) * u x) + ip f fun x => (e + V x) * f x
  rw [Hq,Hq,A _ (by fun_prop),A u hu,A f hf,ip_comm f h,H.c u hu,H.c f hf,show Tm u f=Tm f u from form₁_comm]; /-> ⊢ ((t * (Tm u u - Tm f u - (Tm f u - Tm f f)) + e * ip (fun x => u x - f x) fun x => u x - f x) + pv V fun x => u x - f x) = t * Tm u u + e * ip u u + pv V u - 2 * (t * Tm f u + ip f fun x => (e + V x) * u x) + (t * Tm f f + ip f fun x => (e + V x) * f x) -/ linarith
lemma lc_fa (n z F G x) : lc n z (fa F G) x = lc n z F x+lc n z G x := by simp only [lc,fa,mul_add,sum_add_distrib]
lemma lc_fl (n z s t F G x) : lc n z (fl s t F G) x = s*lc n z F x+t*lc n z G x := by simp only [lc,fl,mul_add,sum_add_distrib,mul_sum,mul_left_comm]
lemma engine {τ e t η ε:ℝ} {V:(Space→ℝ)} {r nf:ℕ} {f φ h p k:ℕ→(Space→ℝ)} {N W1 W2 KK UH PK UF:ℕ→ℕ→ℝ} {d:ℕ→ℝ} (hV:Slow V) (hε:0<ε) (hn:nf≤ r)
    (s1:∀ i,Sd τ e V (φ i) (h i)) (s2:∀ i,Sd t η (fun _=>0) (p i) (k i))
    (w1:Gm h (fl 1 2 h k) W1) (w2:Gm (mix r N f) (fl 1 2 (mix r N f) (fa h k)) W2) (kk:Gm k k KK) (uh:Gm φ h UH) (pk:Gm p k PK) (uf:Gm φ f UF)
    (B:∀ u,Trial u→0≤ Hq τ e V u+∑ j∈range nf,d j*ip (f j) u^2) {u} (hu:Trial u) :
    Hq t η (fun _=>0) (fun x=>u x-lc r (fun a=>ip (f a) u) p x) ≤  Hq (τ+t) (e+η+ε) V u + quad r (fun i j=>2*N i j+(1/ε)*(W1 i j+W2 i j+KK i j)+UH i j+PK i j+∑ k∈range nf,d k*(kd k i-UF i k)*(kd k j-UF j k)) (fun a=>ip (f a) u) := by
  set z := fun a=>ip (f a) u
  --> ⊢ (Hq t η (fun x => 0) fun x => u x - lc r z p x) ≤ Hq (τ + t) (e + η + ε) V u + quad r … z
  have S1 := Sd.lc hV s1 r z; have S2 := Sd.lc (by fun_prop) s2 r z
  --> S1 : Sd τ e V (lc r z φ) (lc r z h);  S2 : Sd t η (fun x => 0) (lc r z p) (lc r z k)
  have ru := hu.rapid
  --> ru : Rapid u
  have b := B (fun x=>u x-lc r z φ x) (by have:=S1.a; /-> this : Trial (lc r z φ)  ⊢ Trial fun x => u x - lc r z φ x -/ fun_prop)
  --> b : 0 ≤ (Hq τ e V fun x => u x - lc r z φ x) + ∑ j ∈ range nf, d j * (ip (f j) fun x => u x - lc r z φ x) ^ 2
  rw [S1.ex hV hu,uh.qd] at b
  --> b : 0 ≤ Hq τ e V u - 2 * ip (lc r z h) u + quad r UH z + …
  rw [S2.ex (by fun_prop) hu,pk.qd]
  --> ⊢ Hq t η (fun x => 0) u - 2 * ip (lc r z k) u + quad r PK z ≤ …
  have rn : Rapid (lc r z (mix r N f)) := lc_rapid w2.l
  have q := (((((hip S1.b (lc_rapid (n:=r) (c:=z) w1.r)).add (hip rn (lc_rapid (n:=r) (c:=z) w2.r))).add (hip S2.b S2.b)).mul (1/ε)).add
    (((((hip S1.b ru).add (hip S2.b ru)).add (hip rn ru)).mul 2).add ((hip ru ru).mul ε))).pos fun x=>by
      --> x : Space
      --> ⊢ 0 ≤ 1 / ε * (lc r z h x * lc r z (fl 1 2 h k) x + lc r z (mix r N f) x * lc r z (fl 1 2 (mix r N f) (fa h k)) x + lc r z k x * lc r z k x) + (2 * (lc r z h x * u x + lc r z k x * u x + lc r z (mix r N f) x * u x) + ε * (u x * u x))
      simp only [lc_fl,lc_fa]
      --> ⊢ 0 ≤ 1 / ε * (lc r z h x * (1 * lc r z h x + 2 * lc r z k x) + lc r z (mix r N f) x * (1 * lc r z (mix r N f) x + 2 * (lc r z h x + lc r z k x)) + lc r z k x * lc r z k x) + …
      refine (show 0≤ (lc r z h x+lc r z k x+lc r z (mix r N f) x+ε*u x)^2/ε by positivity).trans_eq ?_
      --> ⊢ (lc r z h x + lc r z k x + lc r z (mix r N f) x + ε * u x) ^ 2 / ε = …
      field_simp; /-> ⊢ … = lc r z h x * (lc r z h x + lc r z k x * 2) + lc r z (mix r N f) x * (lc r z (mix r N f) x + (lc r z h x + lc r z k x) * 2) + lc r z k x ^ 2 + ε * u x * ((lc r z h x + lc r z k x + lc r z (mix r N f) x) * 2 + ε * u x) -/ ring
  --> q : 0 ≤ 1 / ε * (ip (lc r z h) (lc r z (fl 1 2 h k)) + ip (lc r z (mix r N f)) (lc r z (fl 1 2 (mix r N f) (fa h k))) + ip (lc r z k) (lc r z k)) + (2 * (ip (lc r z h) u + ip (lc r z k) u + ip (lc r z (mix r N f)) u) + ε * ip u u)
  have n : ip (lc r z (mix r N f)) u = quad r N z := by
    rw [ip_lc w2.l ru]; simp only [mix,ip_lc uf.r ru,quad,mul_sum,mul_assoc]; /-> ⊢ ∑ x ∈ range r, ∑ i ∈ range r, z x * (N x i * ip (f i) u) = ∑ x ∈ range r, ∑ x_1 ∈ range r, z x * (N x x_1 * z x_1) -/ rfl
  rw [w1.qd,w2.qd,kk.qd,n] at q
  --> q : 0 ≤ 1 / ε * (quad r W1 z + quad r W2 z + quad r KK z) + (2 * (ip (lc r z h) u + ip (lc r z k) u + quad r N z) + ε * ip u u)
  have E : ∑ j∈range nf,d j*ip (f j) (fun x=>u x-lc r z φ x)^2 = quad r (fun i j=>∑ k∈range nf,d k*(kd k i-UF i k)*(kd k j-UF j k)) z := by
    rw [quad_sum]; refine sum_congr rfl fun j hj=>?_
    --> j : ℕ;  hj : j ∈ range nf
    --> ⊢ … = quad r (fun i j_1 => d j * (kd j i - UF i j) * (kd j j_1 - UF j_1 j)) z
    have : ip (f j) (fun x=>u x-lc r z φ x) = ∑ i∈range r,(kd j i-UF i j)*z i := by
      simp only [sub_mul,sum_sub_distrib,sum_kd ((mem_range.1 hj).trans_le hn)]
      --> ⊢ (ip (f j) fun x => u x - lc r z φ x) = z j - ∑ x ∈ range r, UF x j * z x
      refine (((hip (uf.r j) ru).sub (hip S1.a.rapid (uf.r j))).eq fun x=>by ring).trans ?_
      --> ⊢ ip (f j) u - ip (lc r z φ) (f j) = z j - ∑ x ∈ range r, UF x j * z x
      simp only [ip_lc uf.l (uf.r j),uf.e,mul_comm]; /-> ⊢ ip (f j) u - ∑ x ∈ range r, UF x j * z x = z j - ∑ x ∈ range r, UF x j * z x -/ rfl
    rw [quad_outer,this]; simp only [mul_assoc,← mul_sum]; /-> ⊢ d j * (∑ i ∈ range r, (kd j i - UF i j) * z i) ^ 2 = d j * ((∑ i ∈ range r, (kd j i - UF i j) * z i) * ∑ i ∈ range r, (kd j i - UF i j) * z i) -/ ring
  simp only [quad_add,quad_mul,← E]
  --> ⊢ … ≤ Hq (τ + t) (e + η + ε) V u + (2 * quad r N z + 1 / ε * (quad r W1 z + quad r W2 z + quad r KK z) + quad r UH z + quad r PK z + ∑ j ∈ range nf, d j * (ip (f j) fun x => u x - lc r z φ x) ^ 2)
  have : pv (fun _=>0) u=0 := by simp [pv]
  --> this : pv (fun x => 0) u = 0
  unfold Hq at *; /-> B : ∀ (u : Space → ℝ), Trial u → 0 ≤ τ * Tm u u + e * ip u u + pv V u + ∑ j ∈ range nf, d j * ip (f j) u ^ 2;  b : 0 ≤ τ * Tm u u + e * ip u u + pv V u - 2 * ip (lc r z h) u + quad r UH z + …  ⊢ t * Tm u u + η * ip u u + pv (fun x => 0) u - 2 * ip (lc r z k) u + quad r PK z ≤ (τ + t) * Tm u u + (e + η + ε) * ip u u + pv V u + … -/ linarith
end
end

-- Module Cou
section
noncomputable section
open QM Real Finset Numerics Filter Topology
lemma hc0 (p X) : hermiteCoulomb 0 p 0 X = boys 0 (p*(X 0^2+X 1^2+X 2^2)) := by
  rw [show (0:Fin 3→ℕ)=![0,0,0] by decide,hermiteCoulomb_zero]; simp
lemma eri_eq (g h:Ga) : ∫ x,∫ y,gf g x*gf h y/‖x-y‖ = g.ap eri h := by
  simp only [← hg_zero,hg,mul_mul_mul_comm g.c _ h.c,mul_div_assoc (g.c*h.c),integral_const_mul]
  --> ⊢ g.c * h.c * ∫ (a : Space) (a_1 : Space), hermiteGauss g.a 0 (g.p - a) * hermiteGauss h.a 0 (h.p - a_1) / ‖a - a_1‖ = Ga.ap eri g h
  rw [hermiteGauss_repulsion g.pos h.pos]; simp only [add_zero,Pi.zero_apply,pow_zero,one_mul,hc0]; /-> ⊢ g.c * h.c * (2 * π ^ 2 * √(π / (g.a + h.a)) / (g.a * h.a) * boys 0 (g.a * h.a / (g.a + h.a) * ((g.p - h.p).ofLp 0 ^ 2 + (g.p - h.p).ofLp 1 ^ 2 + (g.p - h.p).ofLp 2 ^ 2))) = Ga.ap eri g h -/ rfl
lemma eri_c (g h:Ga) : g.ap eri h=h.ap eri g := by
  simp only [Ga.ap,eri,mul_comm h.c,mul_comm h.a,add_comm h.a,show dsq g.x g.y g.z h.x h.y h.z=dsq h.x h.y h.z g.x g.y g.z by unfold dsq; /-> ⊢ (g.x - h.x) ^ 2 + (g.y - h.y) ^ 2 + (g.z - h.z) ^ 2 = (h.x - g.x) ^ 2 + (h.y - g.y) ^ 2 + (h.z - g.z) ^ 2 -/ ring]
lemma fubI {K:ℝ→Space→ℝ} (hK:Continuous fun p:ℝ×Space=>K p.1 p.2) {v:Space→ℝ} (hv:Test v) {M:ℝ} (hM:0 ≤ M) :
    ∫ x,(∫ t in 0..M,K t x)*v x=∫ t in Set.Ioc 0 M,∫ x,K t x*v x := by
  simp only [intervalIntegral.integral_of_le hM,← integral_mul_const]
  --> ⊢ ∫ (x : Space), ∫ (a : ℝ) in Set.Ioc 0 M, K a x * v x ∂volume = …
  refine (integral_integral_swap ?_).symm
  --> ⊢ Integrable (Function.uncurry fun a x => K a x * v x) ((volume.restrict (Set.Ioc 0 M)).prod volume)
  have c : Continuous fun p:ℝ×Space=>K p.1 p.2*v p.2 := hK.mul (hv.continuous.comp continuous_snd)
  rw [Measure.restrict_prod_eq_prod_univ]
  --> ⊢ Integrable (Function.uncurry fun a x => K a x * v x) ((volume.prod volume).restrict (Set.Ioc 0 M ×ˢ Set.univ))
  refine (c.continuousOn.integrableOn_compact ((isCompact_Icc (a:=0) (b:=M)).prod hv.compact)).of_forall_diff_eq_zero (measurableSet_Ioc.prod .univ) fun p h=>?_
  --> p : ℝ × Space;  h : p ∈ Set.Ioc 0 M ×ˢ Set.univ \ Set.Icc 0 M ×ˢ tsupport v  ⊢ K p.1 p.2 * v p.2 = 0
  rw [image_eq_zero_of_notMem_tsupport fun k=>h.2 ⟨Set.Ioc_subset_Icc_self h.1.1,k⟩,mul_zero]
def Lp' (u:Space→ℝ) (x:Space) := ∑ k:Fin 3,(-1/2)*pd (unit k) (pd (unit k) u) x
lemma Lp_t {u} (h:Test u) : Test (Lp' u) := by unfold Lp'; /-> ⊢ Test fun x => ∑ k, -1 / 2 * pd (unit k) (pd (unit k) u) x -/ fun_prop
lemma Lp_ip {f u} (hf:Trial f) (h:Test u) : ip f (Lp' u)=Tm f u := by
  refine ((HI.sum univ fun k _=>HI.mul ⟨by fun_prop,by_parts hf.tempered (g:=pd (unit k) u) (Test.trial (by fun_prop)) (unit k)⟩ (-1/2)).eq fun x=>by simp only [Lp',mul_sum,mul_left_comm]).trans ?_
  --> ⊢ ∑ i, -1 / 2 * -∫ (x : Space), pd (unit i) f x * pd (unit i) u x = Tm f u
  rw [Tm,form₁_eq (by fun_prop) hf h.trial]; simp only [zero_mul,integral_zero,Fin.sum_univ_three]; /-> ⊢ ((-1 / 2 * -∫ (x : Space), pd (unit 0) f x * pd (unit 0) u x) + -1 / 2 * -∫ (x : Space), pd (unit 1) f x * pd (unit 1) u x) + -1 / 2 * -∫ (x : Space), pd (unit 2) f x * pd (unit 2) u x = (∫ (x : Space), pd (unit 0) f x * pd (unit 0) u x) / 2 + (∫ (x : Space), pd (unit 1) f x * pd (unit 1) u x) / 2 + (∫ (x : Space), pd (unit 2) f x * pd (unit 2) u x) / 2 + 0 -/ ring
lemma greenC {u} (hu:Test u) (y:Space) : ∫ x,1/‖x-y‖*Lp' u x=2*π*u y := by
  have ht := Lp_t hu
  --> ht : Test (Lp' u)
  have A {M:ℝ} (hM:0 < M) : ∫ x,softCoulomb M ‖x-y‖*Lp' u x=2/√π*∫ x:Space,exp (-1*‖x‖^2)*u (M⁻¹•x+y) := by
    simp only [softCoulomb,mul_assoc,integral_const_mul]; congr 1
    --> ⊢ ∫ (a : Space), (∫ (t : ℝ) in 0..M, rexp (-t ^ 2 * ‖a - y‖ ^ 2)) * Lp' u a = …
    rw [fubI (K:=fun t x=>exp (-t^2*‖x-y‖^2)) (by fun_prop) ht hM.le,setIntegral_congr_fun measurableSet_Ioc (g:=fun t=>∫ x,((3*t^2-2*t^4*‖x-y‖^2)*exp (-t^2*‖x-y‖^2))*u x),← fubI (K:=fun t x=>(3*t^2-2*t^4*‖x-y‖^2)*exp (-t^2*‖x-y‖^2)) (by fun_prop) hu hM.le]
    --> ⊢ ∫ (x : Space), (∫ (t : ℝ) in 0..M, (3 * t ^ 2 - 2 * t ^ 4 * ‖x - y‖ ^ 2) * rexp (-t ^ 2 * ‖x - y‖ ^ 2)) * u x = …
    · have e (r:ℝ) : ∫ t in 0..M,(3*t^2-2*t^4*r)*exp (-t^2*r)=M^3*exp (-M^2*r) := by
        rw [intervalIntegral.integral_eq_sub_of_hasDerivAt (f:=fun t=>t^3*exp (-t^2*r)) (fun t _=>((hasDerivAt_pow 3 t).mul ((hasDerivAt_pow 2 t).fun_neg.mul_const r).exp).congr_deriv (by simp; ring)) (Continuous.intervalIntegrable (by fun_prop) _ _)]; /-> ⊢ M ^ 3 * rexp (-M ^ 2 * r) - 0 ^ 3 * rexp (-0 ^ 2 * r) = M ^ 3 * rexp (-M ^ 2 * r) -/ simp
      have := Measure.integral_comp_inv_smul_of_nonneg volume (fun x:Space=>exp (-M^2*‖x‖^2)*u (x+y)) hM.le
      --> this : ∫ (x : Space), rexp (-M ^ 2 * ‖M⁻¹ • x‖ ^ 2) * u (M⁻¹ • x + y) = M ^ Module.finrank ℝ Space • ∫ (x : Space), rexp (-M ^ 2 * ‖x‖ ^ 2) * u (x + y)
      simp only [e]; simp only [mul_assoc,integral_const_mul]
      --> ⊢ M ^ 3 * ∫ (a : Space), rexp (-M ^ 2 * ‖a - y‖ ^ 2) * u a = …
      rw [← integral_add_right_eq_self _ y]
      --> ⊢ M ^ 3 * ∫ (x : Space), rexp (-M ^ 2 * ‖x + y - y‖ ^ 2) * u (x + y) ∂volume = …
      simpa [norm_smul,mul_pow,hM.ne'] using this.symm
    --> ⊢ Set.EqOn (fun t => ∫ (x : Space), rexp (-t ^ 2 * ‖x - y‖ ^ 2) * Lp' u x) (fun t => ∫ (x : Space), (3 * t ^ 2 - 2 * t ^ 4 * ‖x - y‖ ^ 2) * rexp (-t ^ 2 * ‖x - y‖ ^ 2) * u x) (Set.Ioc 0 M)
    · intro t h
      --> t : ℝ;  h : t ∈ Set.Ioc 0 M
      --> ⊢ (fun t => ∫ (x : Space), rexp (-t ^ 2 * ‖x - y‖ ^ 2) * Lp' u x) t = (fun t => ∫ (x : Space), (3 * t ^ 2 - 2 * t ^ 4 * ‖x - y‖ ^ 2) * rexp (-t ^ 2 * ‖x - y‖ ^ 2) * u x) t
      let g : Ga := ⟨1,t^2,y 0,y 1,y 2,pow_pos h.1 2⟩
      have p : g.p=y := pt_eta y
      have := (Lp_ip (gf_trial g) hu).trans (Tm_gf g hu.trial)
      --> this : ip (gf g) (Lp' u) = ip (tg g) u
      have e (x) : tg g x=(3*t^2-2*t^4*‖x-y‖^2)*exp (-t^2*‖x-y‖^2) := by
        simp only [tg,hg,hermiteGauss,p,norm_sub_rev y]; simp only [g]; generalize exp _=E; rw [nsq]
        --> E : ℝ
        --> ⊢ ∑ x_1, -1 / 2 * (1 * ((∏ x_2, qm_gauss_derivative ((0 + Pi.single x_1 1 + Pi.single x_1 1) x_2) (t ^ 2) ((y - x).ofLp x_2)) * E)) = (3 * t ^ 2 - 2 * t ^ 4 * dsq (x.ofLp 0) (x.ofLp 1) (x.ofLp 2) (y.ofLp 0) (y.ofLp 1) (y.ofLp 2)) * E
        simp [Fin.sum_univ_three,Fin.prod_univ_three,gd0,gd1,gd2,dsq]; /-> ⊢ -(-1 / 2 * (2 * t ^ 2 * (-((y.ofLp 0 - x.ofLp 0) * (2 * t ^ 2 * (y.ofLp 0 - x.ofLp 0))) + 1) * E)) + -(-1 / 2 * (2 * t ^ 2 * (-((y.ofLp 1 - x.ofLp 1) * (2 * t ^ 2 * (y.ofLp 1 - x.ofLp 1))) + 1) * E)) + -(-1 / 2 * (2 * t ^ 2 * (-((y.ofLp 2 - x.ofLp 2) * (2 * t ^ 2 * (y.ofLp 2 - x.ofLp 2))) + 1) * E)) = (3 * t ^ 2 - 2 * t ^ 4 * ((x.ofLp 0 - y.ofLp 0) ^ 2 + (x.ofLp 1 - y.ofLp 1) ^ 2 + (x.ofLp 2 - y.ofLp 2) ^ 2)) * E -/ ring
      simp only [ip,e,gf,p] at this; /-> this : ∫ (x : Space), g.c * rexp (-g.a * ‖x - y‖ ^ 2) * Lp' u x = ∫ (x : Space), (3 * t ^ 2 - 2 * t ^ 4 * ‖x - y‖ ^ 2) * rexp (-t ^ 2 * ‖x - y‖ ^ 2) * u x -/ simpa only [g,one_mul] using this
  have B : Tendsto (fun M=>∫ x,softCoulomb M ‖x-y‖*Lp' u x) atTop (𝓝 (∫ x,1/‖x-y‖*Lp' u x)) := by
    have := ht.continuous; have := ht.rapid
    --> this✝ : Continuous (Lp' u);  this : Rapid (Lp' u)
    refine tendsto_integral_filter_of_dominated_convergence (fun x=>1/‖x-y‖*|Lp' u x|) (.of_forall fun M=>Continuous.aestronglyMeasurable (by unfold softCoulomb; fun_prop)) ?_ (by fun_prop) ?_
    --> ⊢ ∀ᶠ (n : ℝ) in atTop, ∀ᵐ (a : Space), ‖softCoulomb n ‖a - y‖ * Lp' u a‖ ≤ 1 / ‖a - y‖ * |Lp' u a|
    · filter_upwards [eventually_ge_atTop 0] with M h; filter_upwards [volume.ae_ne y] with x k
      --> M : ℝ;  h : 0 ≤ M;  x : Space;  k : x ≠ y
      --> ⊢ ‖softCoulomb M ‖x - y‖ * Lp' u x‖ ≤ 1 / ‖x - y‖ * |Lp' u x|
      rw [norm_mul,norm_of_nonneg (softCoulomb_nonneg h _)]; /-> ⊢ softCoulomb M ‖x - y‖ * ‖Lp' u x‖ ≤ 1 / ‖x - y‖ * |Lp' u x| -/ exact mul_le_mul_of_nonneg_right (softCoulomb_le _ (norm_sub_pos_iff.2 k)) (abs_nonneg _)
    --> ⊢ ∀ᵐ (a : Space), Tendsto (fun n => softCoulomb n ‖a - y‖ * Lp' u a) atTop (𝓝 (1 / ‖a - y‖ * Lp' u a))
    · filter_upwards [volume.ae_ne y] with x k; /-> x : Space;  k : x ≠ y  ⊢ Tendsto (fun n => softCoulomb n ‖x - y‖ * Lp' u x) atTop (𝓝 (1 / ‖x - y‖ * Lp' u x)) -/ exact (tendsto_softCoulomb (norm_sub_pos_iff.2 k)).mul_const _
  obtain ⟨C,c⟩ := hu.rapid.decay 0
  --> C : ℝ;  c : ∀ (x : Space), (1 + ‖x‖) ^ 0 * |u x| ≤ C
  have cu := hu.continuous
  --> cu : Continuous u
  have D : Tendsto (fun M:ℝ=>∫ x:Space,exp (-1*‖x‖^2)*u (M⁻¹•x+y)) atTop (𝓝 (∫ x:Space,exp (-1*‖x‖^2)*u y)) := by
    refine tendsto_integral_filter_of_dominated_convergence (fun x=>exp (-1*‖x‖^2)*C) (.of_forall fun M=>Continuous.aestronglyMeasurable (by fun_prop)) (.of_forall fun M=>.of_forall fun x=>?_) ((Trial.integrable (by fun_prop (disch:=positivity))).mul_const C) (.of_forall fun x=>((cu.tendsto y).comp ?_).const_mul _)
    --> M : ℝ;  x : Space  ⊢ ‖rexp (-1 * ‖x‖ ^ 2) * u (M⁻¹ • x + y)‖ ≤ rexp (-1 * ‖x‖ ^ 2) * C
    · rw [norm_mul,norm_eq_abs,abs_exp]; gcongr; /-> ⊢ ‖u (M⁻¹ • x + y)‖ ≤ C -/ simpa using c _
    --> x : Space  ⊢ Tendsto (fun n => n⁻¹ • x + y) atTop (𝓝 y)
    · simpa using ((tendsto_inv_atTop_zero (𝕜:=ℝ)).smul_const x).add_const y
  rw [tendsto_nhds_unique (B.congr' ((eventually_gt_atTop 0).mono fun _=>A)) (D.const_mul _),integral_mul_const]
  --> ⊢ 2 / √π * ((∫ (a : Space), rexp (-1 * ‖a‖ ^ 2)) * u y) = 2 * π * u y
  have := gint (a:=1) (b:=0) (by simp) 0 0
  --> this : ∫ (x : Space), rexp (-1 * ‖x - 0‖ ^ 2) * rexp (-0 * ‖x - 0‖ ^ 2) = rexp (-(1 * 0 / (1 + 0)) * ‖0 - 0‖ ^ 2) * cub (1 + 0)
  simp [cub,pi32] at this; simp only [neg_mul,one_mul,this]; /-> this : ∫ (x : Space), rexp (-‖x‖ ^ 2) = π * √π  ⊢ 2 / √π * (π * √π * u y) = 2 * π * u y -/ field_simp
lemma cou_le (m a) (q:ℕ→Ga) {t:ℝ} (ht:0 < t) {u} (hu:Test u) : 2*∑ i∈range m,a i*ip (gf (q i)) u ≤ t*Tm u u+1/(2*π*t)*quad m (fun i j=>(q i).ap eri (q j)) a := by
  have r := (Lp_t hu).rapid
  --> r : Rapid (Lp' u)
  have h := coulomb_tangent_le (f:=lc m a (bf q)) (g:=fun x=>t*Lp' u x) (lc_rapid fun _=>gf_rapid _) (by fun_prop)
  --> h : (2 * ∫ (x : Space) (y : Space), lc m a (bf q) x * (t * Lp' u y) / ‖x - y‖) - ∫ (x : Space) (y : Space), t * Lp' u x * (t * Lp' u y) / ‖x - y‖ ≤ ∫ (x : Space) (y : Space), lc m a (bf q) x * lc m a (bf q) y / ‖x - y‖
  have e (c x) : ∫ y,c*(t*Lp' u y)/‖x-y‖=2*π*t*(c*u x) := by
    have k (y) : c*(t*Lp' u y)/‖x-y‖=c*t*(1/‖y-x‖*Lp' u y) := by rw [norm_sub_rev]; /-> ⊢ c * (t * Lp' u y) / ‖y - x‖ = c * t * (1 / ‖y - x‖ * Lp' u y) -/ ring
    simp only [k,integral_const_mul,greenC hu]; /-> ⊢ c * t * (2 * π * u x) = 2 * π * t * (c * u x) -/ ring
  have d : ∫ x,∫ y,lc m a (bf q) x*lc m a (bf q) y/‖x-y‖=quad m (fun i j=>(q i).ap eri (q j)) a := by
    unfold lc bf; rw [repulsion_sum_sum _ _ _ _ (fun _ _=>gf_rapid _) (fun _ _=>gf_rapid _)]
    --> ⊢ ∑ i ∈ range m, a i * ∑ j ∈ range m, a j * ∫ (x : Space) (y : Space), gf (q i) x * gf (q j) y / ‖x - y‖ = …
    simp only [eri_eq,quad,mul_sum]; /-> ⊢ ∑ x ∈ range m, ∑ i ∈ range m, a x * (a i * Ga.ap eri (q x) (q i)) = ∑ x ∈ range m, ∑ x_1 ∈ range m, a x * Ga.ap eri (q x) (q x_1) * a x_1 -/ exact sum_congr rfl fun _ _=>sum_congr rfl fun _ _=>by ring
  simp only [e,d] at h; simp only [mul_assoc t,integral_const_mul] at h
  --> h : 2 * (2 * π * t * ∫ (a_1 : Space), lc m a (bf q) a_1 * u a_1) - 2 * π * t * (t * ∫ (a : Space), Lp' u a * u a) ≤ quad m (fun i j => Ga.ap eri (q i) (q j)) a
  rw [← ip.eq_1,← ip.eq_1,ip_comm (Lp' u),Lp_ip hu.trial hu,ip_lc (f:=bf q) (fun _=>gf_rapid _) hu.rapid] at h
  --> h : 2 * (2 * π * t * ∑ i ∈ range m, a i * ip (bf q i) u) - 2 * π * t * (t * Tm u u) ≤ …
  rw [← sub_le_iff_le_add',one_div_mul_eq_div,le_div_iff₀ (by positivity)]; unfold bf at h; /-> h : 2 * (2 * π * t * ∑ i ∈ range m, a i * ip (gf (q i)) u) - 2 * π * t * (t * Tm u u) ≤ …  ⊢ (… - t * Tm u u) * (2 * π * t) ≤ … -/ linarith
lemma qsq (n m) (K:ℕ→ℕ→ℝ) (c) : quad n (fun i j=>∑ a∈range m,K i a*K j a) c=∑ a∈range m,(∑ i∈range n,K i a*c i)^2 := by simp only [quad_sum,quad_outer,sq]
lemma swapF {n m k:ℕ} (q:ℕ→Ga) (g f:ℕ→Space→ℝ) (d:ℕ→ℝ) (H K:ℕ→ℕ→ℝ) {t:ℝ} (ht:0 < t) (hd:∀ j,0 < d j) {u} (hu:Test u)
    (E:∀ j < n,∑ i∈range m,H j i*ip (gf (q i)) u=ip (g j) u-∑ a∈range k,K j a*ip (f a) u)
    (P:psd n fun i j=>(if i=j then 1/d i else 0)-(1/(2*π*t)*(∑ a∈range m,H i a*∑ b∈range m,(q a).ap eri (q b)*H j b)+∑ a∈range k,K i a*K j a)) :
    ∑ j∈range n,d j*ip (g j) u^2 ≤ t*Tm u u+∑ a∈range k,ip (f a) u^2 := by
  obtain ⟨c,hc⟩ : ∃ c:ℕ→ℝ,∀ j,c j=d j*ip (g j) u := ⟨_,fun _=>rfl⟩
  have A := cou_le m (fun i=>∑ j∈range n,c j*H j i) q ht hu
  --> A : 2 * ∑ i ∈ range m, (∑ j ∈ range n, c j * H j i) * ip (gf (q i)) u ≤ t * Tm u u + 1 / (2 * π * t) * quad m (fun i j => Ga.ap eri (q i) (q j)) fun i => ∑ j ∈ range n, c j * H j i
  have B := quad_le P c
  --> B : quad n (fun i j => 1 / (2 * π * t) * ∑ a ∈ range m, H i a * ∑ b ∈ range m, Ga.ap eri (q a) (q b) * H j b + ∑ a ∈ range k, K i a * K j a) c ≤ quad n (fun i j => if i = j then 1 / d i else 0) c
  rw [quad_add,quad_mul,qsq,quad_diagonal] at B
  --> B : 1 / (2 * π * t) * quad n (fun i j => …) c + ∑ a ∈ range k, (∑ i ∈ range n, K i a * c i) ^ 2 ≤ ∑ i ∈ range n, 1 / d i * c i ^ 2
  have e : quad m (fun i j=>(q i).ap eri (q j)) (fun i=>∑ j∈range n,c j*H j i)=quad n (fun i j=>∑ a∈range m,H i a*∑ b∈range m,(q a).ap eri (q b)*H j b) c := by
    rw [quad_conj]; /-> ⊢ ∑ a ∈ range n, ∑ b ∈ range n, (c a * ∑ i ∈ range m, ∑ j ∈ range m, H a i * Ga.ap eri (q i) (q j) * H b j) * c b = … -/ simp only [quad,mul_assoc,← mul_sum]
  have e2 : ∑ i∈range m,(∑ j∈range n,c j*H j i)*ip (gf (q i)) u=∑ j∈range n,d j*ip (g j) u^2-∑ a∈range k,(∑ j∈range n,K j a*c j)*ip (f a) u := by
    simp only [sum_mul]; rw [sum_comm,sum_comm (s:=range k),← sum_sub_distrib]
    --> ⊢ ∑ y ∈ range n, ∑ x ∈ range m, c y * H y x * ip (gf (q x)) u = ∑ x ∈ range n, (d x * ip (g x) u ^ 2 - ∑ x_1 ∈ range k, K x x_1 * c x * ip (f x_1) u)
    refine sum_congr rfl fun j h=>?_
    --> j : ℕ;  h : j ∈ range n
    --> ⊢ ∑ x ∈ range m, c j * H j x * ip (gf (q x)) u = d j * ip (g j) u ^ 2 - ∑ x ∈ range k, K j x * c j * ip (f x) u
    simp only [mul_comm _ (c j),mul_assoc,← mul_sum]; rw [E j (mem_range.1 h),hc]; /-> ⊢ d j * ip (g j) u * (ip (g j) u - ∑ a ∈ range k, K j a * ip (f a) u) = d j * ip (g j) u ^ 2 - d j * ip (g j) u * ∑ i ∈ range k, K j i * ip (f i) u -/ ring
  have e3 (j) : 1/d j*c j^2=d j*ip (g j) u^2 := by have := hd j; rw [hc]; /-> this : 0 < d j  ⊢ 1 / d j * (d j * ip (g j) u) ^ 2 = d j * ip (g j) u ^ 2 -/ field_simp
  have C := sum_le_sum (s:=range k) fun a _=>two_mul_le_add_sq (∑ j∈range n,K j a*c j) (ip (f a) u)
  --> C : ∑ i ∈ range k, (2 * ∑ j ∈ range n, K j i * c j) * ip (f i) u ≤ ∑ i ∈ range k, ((∑ j ∈ range n, K j i * c j) ^ 2 + ip (f i) u ^ 2)
  simp only [mul_assoc,← mul_sum,sum_add_distrib] at C
  --> C : 2 * ∑ i ∈ range k, (∑ j ∈ range n, K j i * c j) * ip (f i) u ≤ ∑ x ∈ range k, (∑ j ∈ range n, K j x * c j) ^ 2 + ∑ x ∈ range k, ip (f x) u ^ 2
  simp only [e3] at B; rw [e,e2] at A; /-> A : 2 * (∑ j ∈ range n, d j * ip (g j) u ^ 2 - ∑ a ∈ range k, (∑ j ∈ range n, K j a * c j) * ip (f a) u) ≤ t * Tm u u + 1 / (2 * π * t) * quad n (fun i j => ∑ a ∈ range m, H i a * ∑ b ∈ range m, Ga.ap eri (q a) (q b) * H j b) c;  B : … ≤ ∑ x ∈ range n, d x * ip (g x) u ^ 2 -/ linarith
lemma ext_trial {t e:ℝ} {V:Space→ℝ} (hV:Weight V) (n) {f:ℕ→Space→ℝ} (hf:∀ i,Rapid (f i)) (ht:0 < t)
    (h:∀ u,Test u→0 ≤ Hq t e V u+∑ j∈range n,ip (f j) u^2) {u} (hu:Trial u) : 0 ≤ Hq t e V u+∑ j∈range n,ip (f j) u^2 := by
  have k {u} (hu:Trial u) : 0 ≤ Hq t e V u+∑ j∈range n,ip (f j) u^2 ↔ -e/t*(∫ x,u x^2)-∑ j∈range n,t⁻¹*(∫ x,f j x*u x)^2 ≤ form₁ (fun x=>t⁻¹*V x) u u := by
    rw [form₁_self (by fun_prop) hu,Tm_self hu,← sub_nonneg (b:=_-_),← mul_nonneg_iff_of_pos_left (inv_pos.2 ht),Hq,ip_self]
    --> ⊢ 0 ≤ t⁻¹ * ((t * Tm u u + e * ∫ (x : Space), u x ^ 2) + pv V u + ∑ j ∈ range n, ip (f j) u ^ 2) ↔ 0 ≤ (2 * Tm u u / 2 + ∫ (x : Space), t⁻¹ * V x * u x ^ 2) - ((-e / t * ∫ (x : Space), u x ^ 2) - …)
    simp only [← mul_sum,mul_assoc,integral_const_mul,ip,pv]
    --> ⊢ 0 ≤ t⁻¹ * ((… + ∫ (x : Space), V x * u x ^ 2) + ∑ j ∈ range n, (∫ (x : Space), f j x * u x) ^ 2) ↔ 0 ≤ (2 * Tm u u / 2 + t⁻¹ * ∫ (a : Space), V a * u a ^ 2) - ((-e / t * ∫ (x : Space), u x ^ 2) - t⁻¹ * ∑ i ∈ range n, (∫ (x : Space), f i x * u x) ^ 2)
    generalize ∑ j∈range n,(∫ x,f j x*u x)^2=X; generalize ∫ x,V x*u x^2=Y
    --> X Y : ℝ
    --> ⊢ 0 ≤ t⁻¹ * (… + Y + X) ↔ 0 ≤ 2 * Tm u u / 2 + t⁻¹ * Y - ((-e / t * ∫ (x : Space), u x ^ 2) - t⁻¹ * X)
    refine iff_of_eq (congrArg _ ?_); field_simp; /-> ⊢ (t * Tm u u + e * ∫ (x : Space), u x ^ 2) + Y + X = t * Tm u u + Y - (-(e * ∫ (x : Space), u x ^ 2) - X) -/ ring
  exact (k hu).2 (hu.le_form₁ (by fun_prop) (fun _ _=>(hf _).weight) fun v hv=>(k hv.trial).1 (h v hv))
end
end

-- Module Enge
def Enge.Facts : Prop :=
  (((0 : ℝ) < Numerics.«e_eps») ∧ ((Numerics.«e_nf» ≤ Numerics.«e_r») ∧ (((0 : ℝ) < Numerics.«e_tau1») ∧ (((0 : ℝ) < Numerics.«e_tau2») ∧ (Numerics.psd Numerics.«e_Fn» fun «i» «j» : ℕ => ((if («i» = «j») then ((1 : ℝ) / (Numerics.«e_dd» «i»)) else (0 : ℝ)) - ((((1 : ℝ) / … (the rest restates the numerics in Lean)
section
noncomputable section
open QM Real Finset Numerics
def e_BB (i:ℕ) : Ga := ⟨e_bc i,e_ba i,e_bx i,e_by i,e_bz i,exp_pos _⟩
def e_VG (i:ℕ) : Ga := ⟨e_vc i,e_va i,e_vx i,e_vy i,e_vz i,exp_pos _⟩
def e_FF := mix e_bn e_A (bf e_BB)
def e_PP := mix e_m e_Pz (bf e_BB)
lemma e_mxA (H:Enge.Facts) {F G M} (h:Gm F G M) : Gm (mix e_bn e_A F) G fun a j=>∑ i∈range e_bn,e_A a i*M i j := h.mx _ _
lemma e_mxP {F G M} (h:Gm F G M) : Gm (mix e_m e_Pz F) G fun a j=>if e_nf≤ a ∧ a<e_nf+e_q then ∑ i∈range e_m,e_Pz a i*M i j else 0 :=
  (h.mx _ _).cg fun a j=>by
    --> ⊢ ∑ i ∈ range e_m, e_Pz a i * M i j = if e_nf ≤ a ∧ a < e_nf + e_q then ∑ i ∈ range e_m, e_Pz a i * M i j else 0
    split_ifs with k
    --> k : e_nf ≤ a ∧ a < e_nf + e_q
    --> ⊢ ∑ i ∈ range e_m, e_Pz a i * M i j = ∑ i ∈ range e_m, e_Pz a i * M i j
    · rfl
    --> k : ¬(e_nf ≤ a ∧ a < e_nf + e_q)  ⊢ ∑ i ∈ range e_m, e_Pz a i * M i j = 0
    · simp only [e_Pz,if_neg k]; /-> ⊢ ∑ x ∈ range e_m, 0 * M x j = 0 -/ simp
lemma e_gfb (H:Enge.Facts) : Gm e_FF (bf e_BB) e_fb := e_mxA H (gmS e_BB)
lemma e_gff (H:Enge.Facts) : Gm e_FF e_FF e_ff := e_mxA H (e_gfb H).t
lemma e_Hs {j} (hj:j < e_Fn) (x:ℕ→ℝ) : ∑ i∈range (e_Fn+e_bn),e_Hc j i*x i=x j-∑ k∈range e_nf,e_K j k*∑ i∈range e_bn,e_A k i*x (e_Fn+i) := by
  rw [sum_range_add,sub_eq_add_neg]; refine congrArg₂ _ ?_ ?_
  --> ⊢ ∑ x_1 ∈ range e_Fn, e_Hc j x_1 * x x_1 = x j
  · rw [← sum_kd hj x]; /-> ⊢ ∑ x_1 ∈ range e_Fn, e_Hc j x_1 * x x_1 = ∑ c ∈ range e_Fn, kd j c * x c -/ exact sum_congr rfl fun i hi=>by simp only [e_Hc,if_pos (mem_range.1 hi)]
  --> ⊢ ∑ x_1 ∈ range e_bn, e_Hc j (e_Fn + x_1) * x (e_Fn + x_1) = -…
  · have k (i) : ¬ e_Fn+i < e_Fn := by omega
    simp only [e_Hc,if_neg (k _),Nat.add_sub_cancel_left,neg_mul,sum_neg_distrib,sum_mul,mul_sum,mul_assoc]
    --> ⊢ -∑ x_1 ∈ range e_bn, ∑ x_2 ∈ range e_nf, e_K j x_2 * (e_A x_2 x_1 * x (e_Fn + x_1)) = -∑ x_1 ∈ range e_nf, ∑ i ∈ range e_bn, e_K j x_1 * (e_A x_1 i * x (e_Fn + i))
    rw [sum_comm]
lemma e_base (H:Enge.Facts) (u) (hu:Trial u) : 0≤ Hq e_tau e_e0 (gs e_vn e_VG) u+∑ j∈range e_nf,e_d j*ip (e_FF j) u^2 := by
  obtain ⟨h,a,b,c,d,-⟩ := H
  --> h : 0 < e_eps ∧ e_nf ≤ e_r ∧ 0 < e_tau1 ∧ 0 < e_tau2 ∧ psd e_Fn fun i j => (if i = j then 1 / e_dd i else 0) - (1 / (2 * π * e_tau2) * (e_CH j i - ∑ k ∈ range e_nf, e_K i k * e_AH j k) + ∑ a ∈ range e_nf, e_K i a * e_K j a)
  --> b : 0 < e_gN ∧ ∑ j ∈ range e_Fn, |e_gc j| * rexp (-e_ga j * max 0 (e_gH 0 - (|e_gX 0 - e_gx j| + |e_gY 0 - e_gy j| + |e_gZ 0 - e_gz j|)) ^ 2) ≤ e_tau1
  --> d : 0 < e_hN ∧ ∑ j ∈ range (e_vn + e_Fn), |e_hc j| * rexp (-e_ha j * max 0 (e_hH 0 - (|e_hX 0 - e_hx j| + |e_hY 0 - e_hy j| + |e_hZ 0 - e_hz j|)) ^ 2) ≤ e_e0
  have A := octree e_Fn (fun j=>⟨e_gc j,e_ga j,e_gx j,e_gy j,e_gz j,exp_pos _⟩) e_tau1 e_gN e_gK e_gX e_gY e_gZ e_gH e_gR a b
  --> A : ∀ (x : Space), 0 ≤ e_tau1 + gs e_Fn (fun j => { c := e_gc j, a := e_ga j, x := e_gx j, y := e_gy j, z := e_gz j, pos := ⋯ }) x
  have B := octree (e_vn+e_Fn) (fun j=>⟨e_hc j,e_ha j,e_hx j,e_hy j,e_hz j,by unfold e_ha; split_ifs <;> exact exp_pos _⟩) e_e0 e_hN e_hK e_hX e_hY e_hZ e_hH e_hR c d
  --> B : ∀ (x : Space), 0 ≤ e_e0 + gs (e_vn + e_Fn) (fun j => { c := e_hc j, a := e_ha j, x := e_hx j, y := e_hy j, z := e_hz j, pos := ⋯ }) x
  have d1 (j) : e_d j=1 := by simp [e_d]
  simp only [d1,one_mul]
  --> ⊢ 0 ≤ Hq e_tau e_e0 (gs e_vn e_VG) u + ∑ x ∈ range e_nf, ip (e_FF x) u ^ 2
  refine ext_trial (gs_slow e_vn e_VG).weight _ (fun _=>(mix_trial ..).rapid) (add_pos h.2.2.1 h.2.2.2.1) (fun u hu=>?_) hu
  --> hu✝ : Trial u✝;  hu : Test u
  --> ⊢ 0 ≤ Hq (e_tau1 + e_tau2) e_e0 (gs e_vn e_VG) u + ∑ j ∈ range e_nf, ip (mix e_bn e_A (bf e_BB) j) u ^ 2
  clear a b c d
  let g (i:ℕ) : Ga := ⟨e_Fc i,e_Fa i,e_Fx i,e_Fy i,e_Fz i,exp_pos _⟩
  let q (j:ℕ) : Ga := ⟨e_qqc j,e_qqa j,e_qqx j,e_qqy j,e_qqz j,by unfold e_qqa; /-> j : ℕ  ⊢ 0 < if j < e_Fn then e_Fa j else e_ba (j - e_Fn) -/ split_ifs <;> exact exp_pos _⟩
  have X : 0 ≤ Hq e_tau1 e_e0 (gs e_vn e_VG) u+∑ j∈range e_Fn,e_dd j*ip (gf (g j)) u^2 := by
    refine base_ineq g e_w (gs_slow e_vn e_VG).weight (fun _=>rfl) (fun _=>(exp_pos _).le) (fun x=>?_) (fun x=>?_) hu.trial
    --> x : Space  ⊢ ∑ j ∈ range e_Fn, e_w j * gf (g j) x ≤ e_tau1
    · simpa [gs,gf,g,e_Fc,e_gc,e_ga,e_gx,e_gy,e_gz,Ga.p] using A x
    --> x : Space  ⊢ 0 ≤ e_e0 + (gs e_vn e_VG x + ∑ j ∈ range e_Fn, e_w j * (g j).a * gf (g j) x)
    refine (B x).trans_eq ?_
    --> ⊢ e_e0 + gs (e_vn + e_Fn) (fun j => { c := e_hc j, a := e_ha j, x := e_hx j, y := e_hy j, z := e_hz j, pos := ⋯ }) x = …
    rw [gs,sum_range_add,gs]; refine congrArg _ (congrArg₂ _ (sum_congr rfl fun j hj=>?_) (sum_congr rfl fun j hj=>?_)) <;>
      simp [gf,g,e_VG,e_Fc,e_hc,e_ha,e_hx,e_hy,e_hz,Ga.p,mem_range.1 hj]
  have C (i j) : (q i).ap eri (q j)=e_C i j := by
    unfold e_C e_C0; split_ifs; rfl; exact eri_c (q i) (q j); /-> h✝¹ : ¬j ≤ i;  h✝ : ¬i ≤ j  ⊢ Ga.ap eri (q i) (q j) = 0 -/ omega
  have Y := swapF (n:=e_Fn) (m:=e_Fn+e_bn) (k:=e_nf) q (fun j=>gf (g j)) e_FF e_dd e_Hc e_K h.2.2.2.1 (fun j=>div_pos (mul_pos (exp_pos _) (exp_pos _)) (cub_pos (exp_pos _))) hu (fun j hj=>by
    --> j : ℕ;  hj : j < e_Fn
    --> ⊢ ∑ i ∈ range (e_Fn + e_bn), e_Hc j i * ip (gf (q i)) u = ip (gf (g j)) u - ∑ a ∈ range e_nf, e_K j a * ip (e_FF a) u
    rw [sum_range_add,sub_eq_add_neg]; refine congrArg₂ _ ?_ ?_
    --> ⊢ ∑ x ∈ range e_Fn, e_Hc j x * ip (gf (q x)) u = ip (gf (g j)) u
    · rw [← sum_kd hj fun j=>ip (gf (g j)) u]
      --> ⊢ ∑ x ∈ range e_Fn, e_Hc j x * ip (gf (q x)) u = ∑ c ∈ range e_Fn, kd j c * ip (gf (g c)) u
      exact sum_congr rfl fun i hi=>by simp only [e_Hc,q,g,e_qqc,e_qqa,e_qqx,e_qqy,e_qqz,if_pos (mem_range.1 hi)]
    --> ⊢ ∑ x ∈ range e_bn, e_Hc j (e_Fn + x) * ip (gf (q (e_Fn + x))) u = -∑ a ∈ range e_nf, e_K j a * ip (e_FF a) u
    · have k (i) : ¬ e_Fn+i < e_Fn := by omega
      simp only [e_FF,mix,ip_lc (f:=bf e_BB) (fun _=>gf_rapid _) hu.rapid,e_Hc,q,e_qqc,e_qqa,e_qqx,e_qqy,e_qqz,if_neg (k _),Nat.add_sub_cancel_left,neg_mul,sum_neg_distrib,sum_mul,mul_sum,mul_assoc]
      --> ⊢ -∑ x ∈ range e_bn, ∑ x_1 ∈ range e_nf, e_K j x_1 * (e_A x_1 x * ip (gf { c := e_bc x, a := e_ba x, x := e_bx x, y := e_by x, z := e_bz x, pos := ⋯ }) u) = -∑ x ∈ range e_nf, ∑ i ∈ range e_bn, e_K j x * (e_A x i * ip (bf e_BB i) u)
      rw [sum_comm]; rfl) (psd_congr h.2.2.2.2 fun i hi j hj=>by simp only [C,mul_comm (e_C _ _),e_Hs hj]; rw [e_Hs hi]; /-> i : ℕ;  hi : i < e_Fn;  j : ℕ;  hj : j < e_Fn  ⊢ (long) -/ rfl)
  --> Y : ∑ j ∈ range e_Fn, e_dd j * ip (gf (g j)) u ^ 2 ≤ e_tau2 * Tm u u + ∑ a ∈ range e_nf, ip (e_FF a) u ^ 2
  change 0 ≤ Hq (e_tau1+e_tau2) e_e0 (gs e_vn e_VG) u+∑ j∈range e_nf,ip (e_FF j) u^2
  unfold Hq at *; /-> X : 0 ≤ e_tau1 * Tm u u + e_e0 * ip u u + pv (gs e_vn e_VG) u + ∑ j ∈ range e_Fn, e_dd j * ip (gf (g j)) u ^ 2  ⊢ 0 ≤ (e_tau1 + e_tau2) * Tm u u + e_e0 * ip u u + pv (gs e_vn e_VG) u + ∑ j ∈ range e_nf, ip (e_FF j) u ^ 2 -/ linarith
lemma e_vv0 (i j:ℕ) : (triS e_vn fun k l=>((e_VG k).mul (e_VG l)).ap ovl ((e_BB i).mul (e_BB j)))=e_VV0 i j :=
  (tri_fast e_vn (fun k l=>(e_VG k).mul (e_VG l)) ((e_BB i).mul (e_BB j))).trans rfl
lemma e_main (H:Enge.Facts) {u} (hu:Trial u) : Hq e_t e_eta (fun _=>0) (fun x=>u x-lc e_r (fun a=>ip (e_FF a) u) e_PP x) ≤  Hq (e_tau+e_t) (e_e0+e_eta+e_eps) (gs e_vn e_VG) u+quad e_r e_Q (fun a=>ip (e_FF a) u) := by
  have S := Gm.cg (N:=e_S) (gmS e_BB) fun _ _=>rfl
  --> S : Gm (bf e_BB) (bf e_BB) e_S
  have T := Gm.cg (N:=e_T) (gmT e_BB) fun _ _=>rfl
  --> T : Gm (tf e_BB) (bf e_BB) e_T
  have TT := Gm.cg (N:=e_TT) (gmTT e_BB) fun _ _=>rfl
  --> TT : Gm (tf e_BB) (tf e_BB) e_TT
  have TV := Gm.cg (N:=e_TV) (gmTV e_vn e_VG e_BB) fun _ _=>rfl
  --> TV : Gm (tf e_BB) (vf (gs e_vn e_VG) e_BB) e_TV
  have V := Gm.cg (N:=e_V) ((gmV e_vn e_VG e_BB).sy fun _ _ _=>by simp only [vf,bf]; ring) fun _ _=>rfl
  --> V : Gm (vf (gs e_vn e_VG) e_BB) (bf e_BB) e_V
  have VV := Gm.cg (N:=e_VV) ((Gm.cg (N:=e_VV0) (gmVV e_vn e_VG e_BB) e_vv0).sy fun _ _ _=>mul_comm ..) fun _ _=>rfl
  --> VV : Gm (vf (gs e_vn e_VG) e_BB) (vf (gs e_vn e_VG) e_BB) e_VV
  have HB := Gm.cg (N:=e_HB) ((T.lin S e_tau e_e0).add V) fun _ _=>rfl
  --> HB : Gm (fa (fl e_tau e_e0 (tf e_BB) (bf e_BB)) (vf (gs e_vn e_VG) e_BB)) (bf e_BB) e_HB
  have HT := Gm.cg (N:=e_HT) ((TT.lin T.t e_tau e_e0).add TV.t) fun _ _=>rfl
  --> HT : Gm (fa (fl e_tau e_e0 (tf e_BB) (bf e_BB)) (vf (gs e_vn e_VG) e_BB)) (tf e_BB) e_HT
  have HV := Gm.cg (N:=e_HV) ((TV.lin V.t e_tau e_e0).add VV) fun _ _=>rfl
  --> HV : Gm (fa (fl e_tau e_e0 (tf e_BB) (bf e_BB)) (vf (gs e_vn e_VG) e_BB)) (vf (gs e_vn e_VG) e_BB) e_HV
  have HH := Gm.cg (N:=e_HH) ((HT.t.lin HB.t e_tau e_e0).add HV.t) fun _ _=>rfl
  --> HH : Gm (fa (fl e_tau e_e0 (tf e_BB) (bf e_BB)) (vf (gs e_vn e_VG) e_BB)) (fa (fl e_tau e_e0 (tf e_BB) (bf e_BB)) (vf (gs e_vn e_VG) e_BB)) e_HH
  have KB := Gm.cg (N:=e_KB) (T.lin S e_t e_eta) fun _ _=>rfl
  --> KB : Gm (fl e_t e_eta (tf e_BB) (bf e_BB)) (bf e_BB) e_KB
  have KT := Gm.cg (N:=e_KT) (TT.lin T.t e_t e_eta) fun _ _=>rfl
  --> KT : Gm (fl e_t e_eta (tf e_BB) (bf e_BB)) (tf e_BB) e_KT
  have KK := Gm.cg (N:=e_KK) (KT.t.lin KB.t e_t e_eta) fun _ _=>rfl
  --> KK : Gm (fl e_t e_eta (tf e_BB) (bf e_BB)) (fl e_t e_eta (tf e_BB) (bf e_BB)) e_KK
  have KH := Gm.cg (N:=e_KH) (HT.t.lin HB.t e_t e_eta) fun _ _=>rfl
  --> KH : Gm (fl e_t e_eta (tf e_BB) (bf e_BB)) (fa (fl e_tau e_e0 (tf e_BB) (bf e_BB)) (vf (gs e_vn e_VG) e_BB)) e_KH
  have uf := Gm.cg (N:=e_uf) ((e_gfb H).t.mx e_ln e_L) fun _ _=>rfl
  --> uf : Gm (mix e_ln e_L (bf e_BB)) e_FF e_uf
  have fh := Gm.cg (N:=e_fh) (e_mxA H HB.t) fun _ _=>rfl
  --> fh : Gm (mix e_bn e_A (bf e_BB)) (fa (fl e_tau e_e0 (tf e_BB) (bf e_BB)) (vf (gs e_vn e_VG) e_BB)) e_fh
  have hf := Gm.cg (N:=e_hf) (fh.t.mx e_ln e_L) fun _ _=>rfl
  --> hf : Gm (mix e_ln e_L (fa (fl e_tau e_e0 (tf e_BB) (bf e_BB)) (vf (gs e_vn e_VG) e_BB))) (mix e_bn e_A (bf e_BB)) e_hf
  have hb := Gm.cg (N:=e_hb) (HB.mx e_ln e_L) fun _ _=>rfl
  --> hb : Gm (mix e_ln e_L (fa (fl e_tau e_e0 (tf e_BB) (bf e_BB)) (vf (gs e_vn e_VG) e_BB))) (bf e_BB) e_hb
  have uh := Gm.cg (N:=e_uh) (hb.t.mx e_ln e_L) fun _ _=>rfl
  --> uh : Gm (mix e_ln e_L (bf e_BB)) (mix e_ln e_L (fa (fl e_tau e_e0 (tf e_BB) (bf e_BB)) (vf (gs e_vn e_VG) e_BB))) e_uh
  have kb := Gm.cg (N:=e_kb) (e_mxP KB) fun _ _=>rfl
  --> kb : Gm (mix e_m e_Pz (fl e_t e_eta (tf e_BB) (bf e_BB))) (bf e_BB) e_kb
  have pk := Gm.cg (N:=e_pk) (e_mxP kb.t) fun _ _=>rfl
  --> pk : Gm (mix e_m e_Pz (bf e_BB)) (mix e_m e_Pz (fl e_t e_eta (tf e_BB) (bf e_BB))) e_pk
  have fk := Gm.cg (N:=e_fk) (e_mxA H kb.t) fun _ _=>rfl
  --> fk : Gm (mix e_bn e_A (bf e_BB)) (mix e_m e_Pz (fl e_t e_eta (tf e_BB) (bf e_BB))) e_fk
  have kK := Gm.cg (N:=e_kK) (e_mxP KK) fun _ _=>rfl
  --> kK : Gm (mix e_m e_Pz (fl e_t e_eta (tf e_BB) (bf e_BB))) (fl e_t e_eta (tf e_BB) (bf e_BB)) e_kK
  have kk := Gm.cg (N:=e_kk) (e_mxP kK.t) fun _ _=>rfl
  --> kk : Gm (mix e_m e_Pz (fl e_t e_eta (tf e_BB) (bf e_BB))) (mix e_m e_Pz (fl e_t e_eta (tf e_BB) (bf e_BB))) e_kk
  have kH := Gm.cg (N:=e_kH) (e_mxP KH) fun _ _=>rfl
  --> kH : Gm (mix e_m e_Pz (fl e_t e_eta (tf e_BB) (bf e_BB))) (fa (fl e_tau e_e0 (tf e_BB) (bf e_BB)) (vf (gs e_vn e_VG) e_BB)) e_kH
  have hH_ := Gm.cg (N:=e_hH_) (HH.t.mx e_ln e_L) fun _ _=>rfl
  --> hH_ : Gm (mix e_ln e_L (fa (fl e_tau e_e0 (tf e_BB) (bf e_BB)) (vf (gs e_vn e_VG) e_BB))) (fa (fl e_tau e_e0 (tf e_BB) (bf e_BB)) (vf (gs e_vn e_VG) e_BB)) e_hH_
  have m1 := Gm.cg (N:=e_m1) (hH_.lin kH 1 2) fun _ _=>rfl
  --> m1 : Gm (fl 1 2 (mix e_ln e_L (fa (fl e_tau e_e0 (tf e_BB) (bf e_BB)) (vf (gs e_vn e_VG) e_BB))) (mix e_m e_Pz (fl e_t e_eta (tf e_BB) (bf e_BB)))) (fa (fl e_tau e_e0 (tf e_BB) (bf e_BB)) (vf (gs e_vn e_VG) e_BB)) e_m1
  have w1 := Gm.cg (N:=e_w1) (m1.t.mx e_ln e_L) fun _ _=>rfl
  --> w1 : Gm (mix e_ln e_L (fa (fl e_tau e_e0 (tf e_BB) (bf e_BB)) (vf (gs e_vn e_VG) e_BB))) (fl 1 2 (mix e_ln e_L (fa (fl e_tau e_e0 (tf e_BB) (bf e_BB)) (vf (gs e_vn e_VG) e_BB))) (mix e_m e_Pz (fl e_t e_eta (tf e_BB) (bf e_BB)))) e_w1
  have nF := Gm.cg (N:=e_nF) ((e_gff H).mx e_r e_N) fun _ _=>rfl
  --> nF : Gm (mix e_r e_N e_FF) e_FF e_nF
  have m2 := Gm.cg (N:=e_m2) (nF.lin (hf.add fk.t) 1 2) fun _ _=>rfl
  --> m2 : Gm (fl 1 2 (mix e_r e_N e_FF) (fa (mix e_ln e_L (fa (fl e_tau e_e0 (tf e_BB) (bf e_BB)) (vf (gs e_vn e_VG) e_BB))) (mix e_m e_Pz (fl e_t e_eta (tf e_BB) (bf e_BB))))) e_FF e_m2
  have w2 := Gm.cg (N:=e_w2) (m2.t.mx e_r e_N) fun _ _=>rfl
  --> w2 : Gm (mix e_r e_N e_FF) (fl 1 2 (mix e_r e_N e_FF) (fa (mix e_ln e_L (fa (fl e_tau e_e0 (tf e_BB) (bf e_BB)) (vf (gs e_vn e_VG) e_BB))) (mix e_m e_Pz (fl e_t e_eta (tf e_BB) (bf e_BB))))) e_w2
  have sV := gs_slow e_vn e_VG
  --> sV : Slow (gs e_vn e_VG)
  have s0 : Slow fun _:Space=>(0:ℝ) := by fun_prop
  --> s0 : Slow fun x => 0
  exact engine sV H.1.1 H.1.2.1 (fun a=>Sd.lc sV (f:=bf e_BB) (h:=fa (fl e_tau e_e0 (tf e_BB) (bf e_BB)) (vf (gs e_vn e_VG) e_BB)) (fun i=>sd_g e_tau e_e0 sV (e_BB i) fun _=>rfl) e_ln (e_L a))
    (fun a=>Sd.lc s0 (f:=bf e_BB) (h:=fl e_t e_eta (tf e_BB) (bf e_BB)) (fun i=>sd_g e_t e_eta s0 (e_BB i) fun _=>by simp [fl,tf,bf]) e_m (e_Pz a)) w1 w2 kk uh pk uf (e_base H) hu
end
end

-- Module Pair
def Pair.Facts : Prop :=
  ((0 : ℝ) < Numerics.«oma») ∧
  (∀ «c» : ℕ, «c» < (3 : ℕ) → ((((Numerics.«off» «c») + (Numerics.«np» «c»)) ≤ Numerics.«e_bn») ∧ ((((Numerics.«ao» «c») + (Numerics.«no» «c»)) ≤ Numerics.«e_r») ∧ ((∀ «i» : ℕ, «i» < (Numerics.«np» «c») → (Numerics.«oma» < (Numerics.«e_ba» … (the rest restates the numerics in Lean)
section
noncomputable section
open QM Real Finset Numerics
lemma hgi {a b:ℝ} (h:0<a+b) (A B:Space) : HI (fun x=>exp (-a*‖x-A‖^2)*exp (-b*‖x-B‖^2)) (exp (-(a*b/(a+b))*‖A-B‖^2)*cub (a+b)) :=
  ⟨.of_integral_ne_zero (by rw [gint h]; have:=cub_pos h; positivity),gint h A B⟩
lemma htwo (g h:Ga) {E:ℝ} (a:0<g.a+2*E) (b:0<h.a+2*E) : HI (fun y:Config 2=>exp (-E*‖y 0-y 1‖^2)*(gf g (y 0)*gf h (y 1))) (twoi g.c g.a h.c h.a (dsq g.x g.y g.z h.x h.y h.z) E) := by
  have p := g.pos; have q := h.pos
  --> p : 0 < g.a;  q : 0 < h.a
  have c : 0<h.a+E := by linarith
  have t : 0<g.a*h.a+E*(g.a+h.a) := by nlinarith
  have e : g.a+h.a*E/(h.a+E)=(g.a*h.a+E*(g.a+h.a))/(h.a+E) := by field_simp; /-> ⊢ g.a * (h.a + E) + h.a * E = g.a * h.a + E * (g.a + h.a) -/ ring
  have d : 0<g.a+h.a*E/(h.a+E) := by rw [e]; /-> ⊢ 0 < (g.a * h.a + E * (g.a + h.a)) / (h.a + E) -/ positivity
  have I (x:Space) := (hgi c h.p x).mul (exp (-g.a*‖x-g.p‖^2))
  --> I : ∀ (x : Space), HI (fun x_1 => rexp (-g.a * ‖x - g.p‖ ^ 2) * (rexp (-h.a * ‖x_1 - h.p‖ ^ 2) * rexp (-E * ‖x_1 - x‖ ^ 2))) (rexp (-g.a * ‖x - g.p‖ ^ 2) * (rexp (-(h.a * E / (h.a + E)) * ‖h.p - x‖ ^ 2) * cub (h.a + E)))
  have J := ((hgi d g.p h.p).mul (cub (h.a+E))).cg (g:=fun x=>∫ y:Space,exp (-g.a*‖x-g.p‖^2)*(exp (-h.a*‖y-h.p‖^2)*exp (-E*‖y-x‖^2))) fun x=>by rw [(I x).2,norm_sub_rev h.p]; /-> x : Space  ⊢ rexp (-g.a * ‖x - g.p‖ ^ 2) * (rexp (-(h.a * E / (h.a + E)) * ‖x - h.p‖ ^ 2) * cub (h.a + E)) = cub (h.a + E) * (rexp (-g.a * ‖x - g.p‖ ^ 2) * rexp (-(h.a * E / (h.a + E)) * ‖x - h.p‖ ^ 2)) -/ ring
  --> J : HI (fun x => ∫ (y : Space), rexp (-g.a * ‖x - g.p‖ ^ 2) * (rexp (-h.a * ‖y - h.p‖ ^ 2) * rexp (-E * ‖y - x‖ ^ 2))) (cub (h.a + E) * (rexp (-(g.a * (h.a * E / (h.a + E)) / (g.a + h.a * E / (h.a + E))) * ‖g.p - h.p‖ ^ 2) * cub (g.a + h.a * E / (h.a + E))))
  let F (z:Space×Space) := exp (-g.a*‖z.1-g.p‖^2)*(exp (-h.a*‖z.2-h.p‖^2)*exp (-E*‖z.2-z.1‖^2))
  have i : Integrable F (volume.prod volume) := (integrable_prod_iff (Continuous.aestronglyMeasurable (by fun_prop))).2
    ⟨.of_forall fun x=>(I x).1,by simpa only [F,norm_mul,norm_eq_abs,abs_exp] using J.1⟩
  have m := volume_preserving_finTwoArrow Space
  --> m : MeasurePreserving (⇑MeasurableEquiv.finTwoArrow) volume volume
  have K : HI (fun y:Config 2=>F (y 0,y 1)) _ := ⟨(m.integrable_comp_emb (MeasurableEquiv.measurableEmbedding _)).2 i,((m.integral_comp' F).trans (integral_prod F i)).trans J.2⟩
  --> K : HI (fun y => F (y 0, y 1)) (cub (h.a + E) * (rexp (-(g.a * (h.a * E / (h.a + E)) / (g.a + h.a * E / (h.a + E))) * ‖g.p - h.p‖ ^ 2) * cub (g.a + h.a * E / (h.a + E))))
  convert K.mul (g.c*h.c) using 1
  --> ⊢ (fun y => rexp (-E * ‖y 0 - y 1‖ ^ 2) * (gf g (y 0) * gf h (y 1))) = fun x => g.c * h.c * F (x 0, x 1)
  · ext y; simp only [F,gf,norm_sub_rev (y 1) (y 0)]; /-> y : Config 2  ⊢ rexp (-E * ‖y 0 - y 1‖ ^ 2) * (g.c * rexp (-g.a * ‖y 0 - g.p‖ ^ 2) * (h.c * rexp (-h.a * ‖y 1 - h.p‖ ^ 2))) = g.c * h.c * (rexp (-g.a * ‖y 0 - g.p‖ ^ 2) * (rexp (-h.a * ‖y 1 - h.p‖ ^ 2) * rexp (-E * ‖y 0 - y 1‖ ^ 2))) -/ ring
  --> ⊢ twoi g.c g.a h.c h.a (dsq g.x g.y g.z h.x h.y h.z) E = g.c * h.c * (cub (h.a + E) * (rexp (-(g.a * (h.a * E / (h.a + E)) / (g.a + h.a * E / (h.a + E))) * ‖g.p - h.p‖ ^ 2) * cub (g.a + h.a * E / (h.a + E))))
  rw [e,nsq,twoi]; simp only [Ga.p,pt0,pt1,pt2]
  --> ⊢ g.c * h.c * pi32 * cub (g.a * h.a + E * (g.a + h.a)) * rexp (-(E * g.a * h.a / (g.a * h.a + E * (g.a + h.a))) * dsq g.x g.y g.z h.x h.y h.z) = g.c * h.c * (cub (h.a + E) * (rexp (-(g.a * (h.a * E / (h.a + E)) / ((g.a * h.a + E * (g.a + h.a)) / (h.a + E))) * dsq g.x g.y g.z h.x h.y h.z) * cub ((g.a * h.a + E * (g.a + h.a)) / (h.a + E))))
  generalize g.a*h.a+E*(g.a+h.a)=T at *
  --> T : ℝ;  t : 0 < T;  e : g.a + h.a * E / (h.a + E) = T / (h.a + E)
  --> ⊢ g.c * h.c * pi32 * cub T * rexp (-(E * g.a * h.a / T) * dsq g.x g.y g.z h.x h.y h.z) = g.c * h.c * (cub (h.a + E) * (rexp (-(g.a * (h.a * E / (h.a + E)) / (T / (h.a + E))) * dsq g.x g.y g.z h.x h.y h.z) * cub (T / (h.a + E))))
  rw [show g.a*(h.a*E/(h.a+E))/(T/(h.a+E))=E*g.a*h.a/T by field_simp]
  --> ⊢ … = g.c * h.c * (cub (h.a + E) * (rexp (-(E * g.a * h.a / T) * dsq g.x g.y g.z h.x h.y h.z) * cub (T / (h.a + E))))
  generalize exp _=X
  --> X : ℝ  ⊢ g.c * h.c * pi32 * cub T * X = g.c * h.c * (cub (h.a + E) * (X * cub (T / (h.a + E))))
  simp only [cub,sqrt_div t.le]; /-> ⊢ g.c * h.c * pi32 * (pi32 / (T * √T)) * X = g.c * h.c * (pi32 / ((h.a + E) * √(h.a + E)) * (X * (pi32 / (T / (h.a + E) * (√T / √(h.a + E)))))) -/ field_simp
def omg (r:ℝ) := exp (oma*r^2)*(om0+∑ t∈range omn,omc_ t*exp (-omb t*r^2))
def prm (c i:ℕ) := e_BB (off c+i)
def orb (c p:ℕ) := e_FF (ao c+p)
@[fun_prop] lemma eFF_r (i) : Rapid (e_FF i) := (mix_trial ..).rapid
lemma orb_r (c p) : Rapid (orb c p) := eFF_r _
def tr0 (g h:Ga) := om0*twoi g.c g.a h.c h.a (dsq g.x g.y g.z h.x h.y h.z) (-oma)+∑ t∈range omn,omc_ t*twoi g.c g.a h.c h.a (dsq g.x g.y g.z h.x h.y h.z) (omb t-oma)
lemma tr0c (g h) : tr0 g h=tr0 h g := by
  have a (c a d b q e) : twoi c a d b q e=twoi d b c a q e := by simp only [twoi,mul_comm d c,mul_comm b a,add_comm b a,mul_right_comm e b a]
  simp only [tr0,a g.c g.a,show dsq g.x g.y g.z h.x h.y h.z=dsq h.x h.y h.z g.x g.y g.z by unfold dsq; ring]
lemma htr (g h:Ga) (a:2*oma<g.a) (b:2*oma<h.a) : HI (fun y:Config 2=>omg ‖y 0-y 1‖*(gf g (y 0)*gf h (y 1))) (tr0 g h) :=
  (((htwo g h (E:=-oma) (by linarith) (by linarith)).mul om0).add (HI.sum (range omn) fun t _=>by
    --> ⊢ HI (?m.60 t) (omc_ t * twoi g.c g.a h.c h.a (dsq g.x g.y g.z h.x h.y h.z) (omb t - oma))
    have : 0<omb t := exp_pos _
    exact (htwo g h (E:=omb t-oma) (by linarith) (by linarith)).mul (omc_ t))).cg fun y=>by
      --> ⊢ omg ‖y 0 - y 1‖ * (gf g (y 0) * gf h (y 1)) = om0 * (rexp (- -oma * ‖y 0 - y 1‖ ^ 2) * (gf g (y 0) * gf h (y 1))) + ∑ i ∈ range omn, omc_ i * (rexp (-(omb i - oma) * ‖y 0 - y 1‖ ^ 2) * (gf g (y 0) * gf h (y 1)))
      simp only [omg,mul_add,add_mul,mul_sum,sum_mul,neg_neg]; congr 1; /-> ⊢ rexp (oma * ‖y 0 - y 1‖ ^ 2) * om0 * (gf g (y 0) * gf h (y 1)) = om0 * (rexp (oma * ‖y 0 - y 1‖ ^ 2) * (gf g (y 0) * gf h (y 1))) -/ ring
      --> ⊢ ∑ i ∈ range omn, rexp (oma * ‖y 0 - y 1‖ ^ 2) * (omc_ i * rexp (-omb i * ‖y 0 - y 1‖ ^ 2)) * (gf g (y 0) * gf h (y 1)) = …
      exact sum_congr rfl fun t _=>by rw [neg_sub,sub_eq_add_neg oma,add_mul,exp_add]; /-> t : ℕ;  x✝ : t ∈ range omn  ⊢ rexp (oma * ‖y 0 - y 1‖ ^ 2) * (omc_ t * rexp (-omb t * ‖y 0 - y 1‖ ^ 2)) * (gf g (y 0) * gf h (y 1)) = omc_ t * (rexp (oma * ‖y 0 - y 1‖ ^ 2) * rexp (-omb t * ‖y 0 - y 1‖ ^ 2) * (gf g (y 0) * gf h (y 1))) -/ ring
lemma td_eq {a b} (ha:a<3) (hb:b<3) (p q r s) : td a b p q r s = ∑ i∈range (np a),Co a p i*∑ k∈range (np b),Co b r k*∑ j∈range (np a),Co a q j*∑ l∈range (np b),Co b s l*tr0 ((prm a i).mul (prm b k)) ((prm a j).mul (prm b l)) := by
  let t (i k j l) := tr0 ((prm a i).mul (prm b k)) ((prm a j).mul (prm b l))
  have e (i k j l) : (if j≤ i then if j≤ i then t i k j l else 0 else if i≤ j then t j l i k else 0) = t i k j l := by
    split_ifs; rfl; exact tr0c ..; /-> h✝¹ : ¬j ≤ i;  h✝ : ¬i ≤ j  ⊢ 0 = t i k j l -/ omega
  have : td a b p q r s = ∑ i∈range (np a),Co a p i*∑ k∈range (np b),Co b r k*∑ j∈range (np a),Co a q j*∑ l∈range (np b),Co b s l*(if j≤ i then if j≤ i then t i k j l else 0 else if i≤ j then t j l i k else 0) := by
    clear e; simp only [t]; clear t; /-> ⊢ td a b p q r s = ∑ x ∈ range (np a), Co a p x * ∑ x_1 ∈ range (np b), Co b r x_1 * ∑ x_2 ∈ range (np a), Co a q x_2 * ∑ x_3 ∈ range (np b), Co b s x_3 * if x_2 ≤ x then if x_2 ≤ x then tr0 ((prm a x).mul (prm b x_1)) ((prm a x_2).mul (prm b x_3)) else 0 else if x ≤ x_2 then tr0 ((prm a x_2).mul (prm b x_3)) ((prm a x).mul (prm b x_1)) else 0 -/ interval_cases a <;> interval_cases b <;> simp only [td,Nat.reduceEqDiff,OfNat.ofNat_ne_zero,and_self,and_false,and_true,if_true,if_false] <;> rfl
  simpa only [e] using this
def pf (c p q:ℕ) (y:Config 2) := orb c p (y 0)*orb c q (y 1)
@[fun_prop] lemma pf_r (c p q) : Rapid (pf c p q) := by
  have := orb_r c p; have := orb_r c q; unfold pf; /-> this✝ : Rapid (orb c p);  this : Rapid (orb c q)  ⊢ Rapid fun y => orb c p (y 0) * orb c q (y 1) -/ fun_prop
lemma htd (H:Pair.Facts) {a b p q r s} (ha:a<3) (hb:b<3) (hp:p<no a) (hq:q<no a) (hr:r<no b) (hs:s<no b) :
    HI (fun y:Config 2=>omg ‖y 0-y 1‖*(pf a p q y*pf b r s y)) (td a b p q r s) := by
  have o {a p} (ha:a<3) (hp:p<no a) (x) : orb a p x=∑ i∈range (np a),Co a p i*gf (prm a i) x := by
    obtain ⟨h,-,-,k⟩ := H.2.1 a ha
    --> h : off a + np a ≤ e_bn
    --> k : ∀ p < no a, ∀ i < e_bn, off a ≤ i ∧ i < off a + np a ∨ e_A (ao a + p) i = 0
    unfold orb e_FF mix lc
    --> ⊢ ∑ i ∈ range e_bn, e_A (ao a + p) i * bf e_BB i x = ∑ i ∈ range (np a), Co a p i * gf (prm a i) x
    refine Eq.trans (sum_congr rfl fun i hi=>?_) (sum_win h fun i=>e_A (ao a+p) i*gf (e_BB i) x)
    --> i : ℕ;  hi : i ∈ range e_bn
    --> ⊢ e_A (ao a + p) i * bf e_BB i x = if off a ≤ i ∧ i < off a + np a then e_A (ao a + p) i * gf (e_BB i) x else 0
    rcases k p hp i (mem_range.1 hi) with k|k <;> simp [k,bf]
  have l {i k} (hi:i∈range (np a)) (hk:k∈range (np b)) : 2*oma<((prm a i).mul (prm b k)).a := by
    rw [two_mul]; /-> ⊢ oma + oma < ((prm a i).mul (prm b k)).a -/ exact add_lt_add ((H.2.1 a ha).2.2.1 i (mem_range.1 hi)) ((H.2.1 b hb).2.2.1 k (mem_range.1 hk))
  rw [td_eq ha hb]
  --> ⊢ HI … (∑ i ∈ range (np a), Co a p i * ∑ k ∈ range (np b), Co b r k * ∑ j ∈ range (np a), Co a q j * ∑ l ∈ range (np b), Co b s l * tr0 ((prm a i).mul (prm b k)) ((prm a j).mul (prm b l)))
  refine (HI.sum _ fun i hi=>(HI.sum _ fun k hk=>(HI.sum _ fun j hj=>(HI.sum _ fun _ hl=>(htr _ _ (l hi hk) (l hj hl)).mul _).mul _).mul _).mul _).cg fun y=>?_
  --> y : Config 2
  --> ⊢ … = ∑ i ∈ range (np a), Co a p i * ∑ i_1 ∈ range (np b), Co b r i_1 * ∑ i_2 ∈ range (np a), Co a q i_2 * ∑ i_3 ∈ range (np b), Co b s i_3 * (omg ‖y 0 - y 1‖ * (gf ((prm a i).mul (prm b i_1)) (y 0) * gf ((prm a i_2).mul (prm b i_3)) (y 1)))
  trans orb a p (y 0)*(orb b r (y 0)*(orb a q (y 1)*(orb b s (y 1)*omg ‖y 0-y 1‖)))
  --> ⊢ … = orb a p (y 0) * (orb b r (y 0) * (orb a q (y 1) * (orb b s (y 1) * omg ‖y 0 - y 1‖)))
  · unfold pf; /-> ⊢ omg ‖y 0 - y 1‖ * (orb a p (y 0) * orb a q (y 1) * (orb b r (y 0) * orb b s (y 1))) = … -/ ring
  --> ⊢ orb a p (y 0) * (orb b r (y 0) * (orb a q (y 1) * (orb b s (y 1) * omg ‖y 0 - y 1‖))) = …
  simp only [o ha hp,o ha hq,o hb hr,o hb hs,sum_mul]
  --> ⊢ ∑ i ∈ range (np a), Co a p i * gf (prm a i) (y 0) * ∑ i ∈ range (np b), Co b r i * gf (prm b i) (y 0) * ∑ i ∈ range (np a), Co a q i * gf (prm a i) (y 1) * ∑ i ∈ range (np b), Co b s i * gf (prm b i) (y 1) * omg ‖y 0 - y 1‖ = …
  simp only [mul_sum,gf_mul]
  iterate 4 refine sum_congr rfl fun _ _=>?_
  --> x✝⁶ : x✝⁷ ∈ range (np a);  x✝⁴ : x✝⁵ ∈ range (np b);  x✝² : x✝³ ∈ range (np a)
  --> x✝ : x✝¹ ∈ range (np b)
  --> ⊢ Co a p x✝⁷ * gf (prm a x✝⁷) (y 0) * (Co b r x✝⁵ * gf (prm b x✝⁵) (y 0) * (Co a q x✝³ * gf (prm a x✝³) (y 1) * (Co b s x✝¹ * gf (prm b x✝¹) (y 1) * omg ‖y 0 - y 1‖))) = Co a p x✝⁷ * (Co b r x✝⁵ * (Co a q x✝³ * (Co b s x✝¹ * (omg ‖y 0 - y 1‖ * (gf (prm a x✝⁷) (y 0) * gf (prm b x✝⁵) (y 0) * (gf (prm a x✝³) (y 1) * gf (prm b x✝¹) (y 1)))))))
  ring
lemma atm3 (i) : atm i<3 := Nat.mod_lt _ (by omega)
lemma zsk (a b:ℝ) [Decidable (a=0)] : (if a=0 then 0 else a*b)=a*b := by split_ifs with h <;> simp [h]
lemma WW_eq (c p q r s) : WW c p q r s=∑ i∈range NP,if atm i=c then YY i p q*YY i r s else 0 := by
  unfold WW; refine sum_congr rfl fun i _=>?_
  --> i : ℕ;  x✝ : i ∈ range NP
  --> ⊢ (if atm i = c then if YT p q i = 0 then 0 else if YT r s i = 0 then 0 else YY i p q * YY i r s else 0) = …
  by_cases a:YY i p q=0 <;> by_cases b:YY i r s=0 <;> simp [YT,a,b]
lemma baz (H:Pair.Facts) {w u:Config 2→ℝ} (hw:Weight w) (hu:Test u) (W:∀ᵐ y:Config 2,∀ a b:ℝ,2*(a*b)-omg ‖y 0-y 1‖*a^2≤ w y*b^2) :
    ∑ c∈range 3,S4 (no c) (fun p q r s=>WW c p q r s*((∫ y,pf c p q y*u y)*∫ y,pf c r s y*u y)) ≤  ∫ y,w y*u y^2 := by
  have ru := hu.rapid
  --> ru : Rapid u
  obtain ⟨F,hF⟩ : ∃ F:ℕ→ Config 2→ℝ,∀ i y,F i y=∑ p∈range (no (atm i)),∑ q∈range (no (atm i)),YY i p q*pf (atm i) p q y := ⟨_,fun _ _=>rfl⟩
  let b (i) := ∑ p∈range (no (atm i)),∑ q∈range (no (atm i)),YY i p q*∫ y,pf (atm i) p q y*u y
  have A (i) : HI (fun y=>F i y*u y) (b i) := (HI.sum _ fun p _=>HI.sum _ fun q _=>(HI.of (by fun_prop)).mul _).cg fun y=>by simp only [hF,sum_mul,mul_assoc]
  have M (i j p q) (hp:p∈range (no (atm i))) (hq:q∈range (no (atm i))) : HI (fun y:Config 2=>omg ‖y 0-y 1‖*(pf (atm i) p q y*F j y)) (mid (atm i) p q j) := by
    rw [mem_range] at hp hq
    --> hp : p < no (atm i);  hq : q < no (atm i)
    rw [mid,if_pos ⟨hp,hq⟩]; simp only [zsk]
    --> ⊢ HI … (∑ x ∈ range (no (atm j)), ∑ x_1 ∈ range (no (atm j)), YY j x x_1 * td (atm i) (atm j) p q x x_1)
    exact (HI.sum _ fun r hr=>HI.sum _ fun s hs=>(htd H (atm3 i) (atm3 j) hp hq (mem_range.1 hr) (mem_range.1 hs)).mul _).cg fun y=>by simp only [hF,mul_sum,mul_left_comm]
  have B (i j) : HI (fun y:Config 2=>omg ‖y 0-y 1‖*(F i y*F j y)) (bg i j) := by
    simp only [bg,zsk]
    --> ⊢ HI … (∑ x ∈ range (no (atm i)), ∑ x_1 ∈ range (no (atm i)), YY i x x_1 * mid (atm i) x x_1 j)
    exact (HI.sum _ fun p hp=>HI.sum _ fun q hq=>(M i j p q hp hq).mul _).cg fun y=>by simp only [hF i,sum_mul,mul_sum,mul_assoc,mul_left_comm]
  have C := (((HI.sum (range NP) fun i _=>(A i).mul (b i)).mul 2).sub (HI.sum (range NP) fun i _=>HI.sum (range NP) fun j _=>(B i j).mul (b i*b j))).le (.of (f:=fun y=>w y*u y^2) (by fun_prop)) (W.mono fun y h=>by
    --> y : Config 2;  h : ∀ (a b : ℝ), 2 * (a * b) - omg ‖y 0 - y 1‖ * a ^ 2 ≤ w y * b ^ 2
    --> ⊢ 2 * ∑ i ∈ range NP, b i * (F i y * u y) - ∑ i ∈ range NP, ∑ i_1 ∈ range NP, b i * b i_1 * (omg ‖y 0 - y 1‖ * (F i y * F i_1 y)) ≤ w y * u y ^ 2
    refine le_of_eq_of_le ?_ (h (∑ i∈range NP,b i*F i y) (u y))
    --> ⊢ … = 2 * ((∑ i ∈ range NP, b i * F i y) * u y) - omg ‖y 0 - y 1‖ * (∑ i ∈ range NP, b i * F i y) ^ 2
    congr 1
    --> ⊢ 2 * ∑ i ∈ range NP, b i * (F i y * u y) = 2 * ((∑ i ∈ range NP, b i * F i y) * u y)
    · simp only [sum_mul,mul_assoc]
    --> ⊢ ∑ i ∈ range NP, ∑ i_1 ∈ range NP, b i * b i_1 * (omg ‖y 0 - y 1‖ * (F i y * F i_1 y)) = omg ‖y 0 - y 1‖ * (∑ i ∈ range NP, b i * F i y) ^ 2
    rw [sq,sum_mul_sum]; simp only [mul_sum]; /-> ⊢ … = ∑ x ∈ range NP, ∑ i ∈ range NP, omg ‖y 0 - y 1‖ * (b x * F x y * (b i * F i y)) -/ exact sum_congr rfl fun _ _=>sum_congr rfl fun _ _=>by ring)
  --> C : 2 * ∑ i ∈ range NP, b i * b i - ∑ i ∈ range NP, ∑ i_1 ∈ range NP, b i * b i_1 * bg i i_1 ≤ ∫ (x : Config 2), w x * u x ^ 2
  have D := (quad_le H.2.2.2.1 b).trans_eq (quad_diagonal (fun _=>1) b)
  --> D : quad NP bg b ≤ ∑ i ∈ range NP, 1 * b i ^ 2
  simp only [quad,one_mul,sq,mul_right_comm _ (bg _ _)] at D
  --> D : ∑ x ∈ range NP, ∑ x_1 ∈ range NP, b x * b x_1 * bg x x_1 ≤ ∑ x ∈ range NP, b x * b x
  refine le_of_eq_of_le (b:=∑ i∈range NP,b i*b i) ?_ (by linarith)
  --> ⊢ … = ∑ i ∈ range NP, b i * b i
  simp only [S4,WW_eq,sum_mul,sum_comm (t:=range NP),ite_mul,zero_mul,sum_ite_irrel,sum_const_zero,sum_mask (atm3 _)]
  --> ⊢ ∑ x ∈ range NP, ∑ x_1 ∈ range (no (atm x)), ∑ x_2 ∈ range (no (atm x)), ∑ x_3 ∈ range (no (atm x)), ∑ x_4 ∈ range (no (atm x)), YY x x_1 x_2 * YY x x_3 x_4 * ((∫ (y : Config 2), pf (atm x) x_1 x_2 y * u y) * ∫ (y : Config 2), pf (atm x) x_3 x_4 y * u y) = ∑ i ∈ range NP, b i * b i
  refine sum_congr rfl fun i _=>?_
  --> i : ℕ;  x✝ : i ∈ range NP
  --> ⊢ ∑ x ∈ range (no (atm i)), ∑ x_1 ∈ range (no (atm i)), ∑ x_2 ∈ range (no (atm i)), ∑ x_3 ∈ range (no (atm i)), YY i x x_1 * YY i x_2 x_3 * ((∫ (y : Config 2), pf (atm i) x x_1 y * u y) * ∫ (y : Config 2), pf (atm i) x_2 x_3 y * u y) = b i * b i
  simp only [b,sum_mul]; simp only [mul_sum]
  --> ⊢ … = ∑ x ∈ range (no (atm i)), ∑ x_1 ∈ range (no (atm i)), ∑ x_2 ∈ range (no (atm i)), ∑ i_1 ∈ range (no (atm i)), (YY i x x_1 * ∫ (y : Config 2), pf (atm i) x x_1 y * u y) * (YY i x_2 i_1 * ∫ (y : Config 2), pf (atm i) x_2 i_1 y * u y)
  exact S4c (by intros; /-> a✝³ : p✝ < no (atm i);  a✝² : q✝ < no (atm i);  a✝¹ : r✝ < no (atm i);  a✝ : s✝ < no (atm i)  ⊢ YY i p✝ q✝ * YY i r✝ s✝ * ((∫ (y : Config 2), pf (atm i) p✝ q✝ y * u y) * ∫ (y : Config 2), pf (atm i) r✝ s✝ y * u y) = (YY i p✝ q✝ * ∫ (y : Config 2), pf (atm i) p✝ q✝ y * u y) * (YY i r✝ s✝ * ∫ (y : Config 2), pf (atm i) r✝ s✝ y * u y) -/ ring)
lemma pair_main (E:Enge.Facts) (H:Pair.Facts) {w:(Space→ℝ)} (hw:Weight w) (W:∀ x≠0,∀ a b:ℝ,2*(a*b)-omg ‖x‖*a^2≤ w x*b^2) (sy:∀ x y,w (x-y)=w (y-x))
    {ψ:Config 14→ℝ} (hP:Pauli 7 ψ) (hψ:Test ψ) (h1:∫ x,ψ x^2=1) :
    0≤ (∑ i,∑ j∈Iio i,∫ x,w (x i-x j)*ψ x^2)+(∑ c∈range 3,∑ p∈range (no c),∑ q∈range (no c),XX c p q*rd1 ψ (orb c p) (orb c q))+∑ c∈range 3,sdpc c := by
  have w2 : Weight fun y:Config 2=>w (y 0-y 1) := by fun_prop
  have A (i j:Fin 14) (h:i≠j) : ∑ c∈range 3,S4 (no c) (fun p q r s=>WW c p q r s*rdm₂ ψ i j (pf c p q) (pf c r s)) ≤  ∫ x,w (x i-x j)*ψ x^2 := by
    let S := Slice.several ![i,j] (Slice.injective_pair h)
    have := (Slice.Lifts.sum (range 3) fun c _=>Slice.Lifts.sum (range (no c)) fun p _=>Slice.Lifts.sum (range (no c)) fun q _=>Slice.Lifts.sum (range (no c)) fun r _=>Slice.Lifts.sum (range (no c)) fun s _=>
      (S.lifts_overlaps hψ.rapid (pf_r c p q).weight (pf_r c r s).weight).const_mul (WW c p q r s)).le (S.lifts_mean hψ.rapid w2) fun x=>
        baz H w2 (S.test hψ x) (ae_distinct.mono fun y h=>W _ (sub_ne_zero.2 (h 0 1 (by decide))))
    --> this : ∑ a ∈ range 3, ∑ a_1 ∈ range (no a), ∑ a_2 ∈ range (no a), ∑ a_3 ∈ range (no a), ∑ a_4 ∈ range (no a), WW a a_1 a_2 a_3 a_4 * S.rdm ψ (pf a a_1 a_2) (pf a a_3 a_4) ≤ ∫ (x : Config 14), w (S.get x 0 - S.get x 1) * ψ x ^ 2
    simpa only [S,Slice.pair_rdm,Slice.several_get,Matrix.cons_val_zero,Matrix.cons_val_one,S4] using this
  have B := sum_le_sum (s:=univ) fun (i:Fin 14) _=>sum_le_sum (s:=Iio i) fun j h=>add_le_add (A i j (mem_Iio.1 h).ne') ((A j i (mem_Iio.1 h).ne).trans_eq (show _=∫ x,w (x i-x j)*ψ x^2 by simp only [fun x:Config 14=>sy (x j) (x i)]))
  --> B : ∑ i, ∑ i_1 < i, ((∑ c ∈ range 3, S4 (no c) fun p q r s => WW c p q r s * rdm₂ ψ i i_1 (pf c p q) (pf c r s)) + ∑ c ∈ range 3, S4 (no c) fun p q r s => WW c p q r s * rdm₂ ψ i_1 i (pf c p q) (pf c r s)) ≤ ∑ i, ∑ i_1 < i, ((∫ (x : Config 14), w (x i - x i_1) * ψ x ^ 2) + ∫ (x : Config 14), w (x i - x i_1) * ψ x ^ 2)
  have C : 0≤ ∑ c∈range 3,(S4 (no c) (fun p q r s=>WW c p q r s*rd2 ψ (orb c p) (orb c q) (orb c r) (orb c s))/2+(∑ p∈range (no c),∑ q∈range (no c),XX c p q*rd1 ψ (orb c p) (orb c q))+sdpc c) := sum_nonneg fun c hc=>
    sdp1 (W:=WW c) (Z1:=Z1 c) (Z2:=Z2 c) (Z3:=Z3 c) (H.2.2.2.2.1 c (mem_range.1 hc)) (sh c) hP hψ.rapid h1 (orb_r c) (by simp only [orb,(e_gff E).e]; /-> c : ℕ;  hc : c ∈ range 3  ⊢ psd (no c * 2) fun i j => kd i j - kd (i % 2) (j % 2) * e_ff (ao c + i / 2) (ao c + j / 2) -/ exact H.2.2.1 c (mem_range.1 hc))
  have D (c p q r s) : rd2 ψ (orb c p) (orb c q) (orb c r) (orb c s)=_ := (sum_pairs_by_spin 7 fun i j=>rdm₂ ψ i j (pf c p q) (pf c r s)).symm
  --> D : ∀ (c p q r s : ℕ), rd2 ψ (orb c p) (orb c q) (orb c r) (orb c s) = ∑ i, ∑ j < i, (rdm₂ ψ i j (pf c p q) (pf c r s) + rdm₂ ψ j i (pf c p q) (pf c r s))
  have cm (n) (t:Finset (Fin 14)) (f:ℕ→Fin 14→ℝ) : ∑ a∈range n,∑ i∈t,f a i=∑ i∈t,∑ a∈range n,f a i := sum_comm
  simp only [D,S4,mul_sum,mul_add,sum_add_distrib,← sum_div,cm] at B C
  linarith
end
end

-- Module Engp
def Engp.Facts : Prop :=
  (((0 : ℝ) < Numerics.«p_eps») ∧ ((Numerics.«p_nf» ≤ Numerics.«p_r») ∧ (((0 : ℝ) < Numerics.«p_tau1») ∧ (((0 : ℝ) < Numerics.«p_tau2») ∧ (Numerics.psd Numerics.«p_Fn» fun «i» «j» : ℕ => ((if («i» = «j») then ((1 : ℝ) / (Numerics.«p_dd» «i»)) else (0 : ℝ)) - ((((1 : ℝ) / … (the rest restates the numerics in Lean)
section
noncomputable section
open QM Real Finset Numerics
def p_BB (i:ℕ) : Ga := ⟨p_bc i,p_ba i,p_bx i,p_by i,p_bz i,exp_pos _⟩
def p_VG (i:ℕ) : Ga := ⟨p_vc i,p_va i,p_vx i,p_vy i,p_vz i,exp_pos _⟩
def p_FF := mix p_bn p_A (bf p_BB)
def p_PP := mix p_m p_Pz (bf p_BB)
lemma p_mxA (H:Engp.Facts) {F G M} (h:Gm F G M) : Gm (mix p_bn p_A F) G fun a j=>∑ i∈range p_bn,p_A a i*M i j := h.mx _ _
lemma p_mxP {F G M} (h:Gm F G M) : Gm (mix p_m p_Pz F) G fun a j=>if p_nf≤ a ∧ a<p_nf+p_q then ∑ i∈range p_m,p_Pz a i*M i j else 0 :=
  (h.mx _ _).cg fun a j=>by
    --> ⊢ ∑ i ∈ range p_m, p_Pz a i * M i j = if p_nf ≤ a ∧ a < p_nf + p_q then ∑ i ∈ range p_m, p_Pz a i * M i j else 0
    split_ifs with k
    --> k : p_nf ≤ a ∧ a < p_nf + p_q
    --> ⊢ ∑ i ∈ range p_m, p_Pz a i * M i j = ∑ i ∈ range p_m, p_Pz a i * M i j
    · rfl
    --> k : ¬(p_nf ≤ a ∧ a < p_nf + p_q)  ⊢ ∑ i ∈ range p_m, p_Pz a i * M i j = 0
    · simp only [p_Pz,if_neg k]; /-> ⊢ ∑ x ∈ range p_m, 0 * M x j = 0 -/ simp
lemma p_gfb (H:Engp.Facts) : Gm p_FF (bf p_BB) p_fb := p_mxA H (gmS p_BB)
lemma p_gff (H:Engp.Facts) : Gm p_FF p_FF p_ff := p_mxA H (p_gfb H).t
lemma p_Hs {j} (hj:j < p_Fn) (x:ℕ→ℝ) : ∑ i∈range (p_Fn+p_bn),p_Hc j i*x i=x j-∑ k∈range p_nf,p_K j k*∑ i∈range p_bn,p_A k i*x (p_Fn+i) := by
  rw [sum_range_add,sub_eq_add_neg]; refine congrArg₂ _ ?_ ?_
  --> ⊢ ∑ x_1 ∈ range p_Fn, p_Hc j x_1 * x x_1 = x j
  · rw [← sum_kd hj x]; /-> ⊢ ∑ x_1 ∈ range p_Fn, p_Hc j x_1 * x x_1 = ∑ c ∈ range p_Fn, kd j c * x c -/ exact sum_congr rfl fun i hi=>by simp only [p_Hc,if_pos (mem_range.1 hi)]
  --> ⊢ ∑ x_1 ∈ range p_bn, p_Hc j (p_Fn + x_1) * x (p_Fn + x_1) = -…
  · have k (i) : ¬ p_Fn+i < p_Fn := by omega
    simp only [p_Hc,if_neg (k _),Nat.add_sub_cancel_left,neg_mul,sum_neg_distrib,sum_mul,mul_sum,mul_assoc]
    --> ⊢ -∑ x_1 ∈ range p_bn, ∑ x_2 ∈ range p_nf, p_K j x_2 * (p_A x_2 x_1 * x (p_Fn + x_1)) = -∑ x_1 ∈ range p_nf, ∑ i ∈ range p_bn, p_K j x_1 * (p_A x_1 i * x (p_Fn + i))
    rw [sum_comm]
lemma p_base (H:Engp.Facts) (u) (hu:Trial u) : 0≤ Hq p_tau p_e0 (gs p_vn p_VG) u+∑ j∈range p_nf,p_d j*ip (p_FF j) u^2 := by
  obtain ⟨h,a,b,c,d,-⟩ := H
  --> h : 0 < p_eps ∧ p_nf ≤ p_r ∧ 0 < p_tau1 ∧ 0 < p_tau2 ∧ psd p_Fn fun i j => (if i = j then 1 / p_dd i else 0) - (1 / (2 * π * p_tau2) * (p_CH j i - ∑ k ∈ range p_nf, p_K i k * p_AH j k) + ∑ a ∈ range p_nf, p_K i a * p_K j a)
  --> b : 0 < p_gN ∧ ∑ j ∈ range p_Fn, |p_gc j| * rexp (-p_ga j * max 0 (p_gH 0 - (|p_gX 0 - p_gx j| + |p_gY 0 - p_gy j| + |p_gZ 0 - p_gz j|)) ^ 2) ≤ p_tau1
  --> d : 0 < p_hN ∧ ∑ j ∈ range (p_vn + p_Fn), |p_hc j| * rexp (-p_ha j * max 0 (p_hH 0 - (|p_hX 0 - p_hx j| + |p_hY 0 - p_hy j| + |p_hZ 0 - p_hz j|)) ^ 2) ≤ p_e0
  have A := octree p_Fn (fun j=>⟨p_gc j,p_ga j,p_gx j,p_gy j,p_gz j,exp_pos _⟩) p_tau1 p_gN p_gK p_gX p_gY p_gZ p_gH p_gR a b
  --> A : ∀ (x : Space), 0 ≤ p_tau1 + gs p_Fn (fun j => { c := p_gc j, a := p_ga j, x := p_gx j, y := p_gy j, z := p_gz j, pos := ⋯ }) x
  have B := octree (p_vn+p_Fn) (fun j=>⟨p_hc j,p_ha j,p_hx j,p_hy j,p_hz j,by unfold p_ha; split_ifs <;> exact exp_pos _⟩) p_e0 p_hN p_hK p_hX p_hY p_hZ p_hH p_hR c d
  --> B : ∀ (x : Space), 0 ≤ p_e0 + gs (p_vn + p_Fn) (fun j => { c := p_hc j, a := p_ha j, x := p_hx j, y := p_hy j, z := p_hz j, pos := ⋯ }) x
  have d1 (j) : p_d j=1 := by simp [p_d]
  simp only [d1,one_mul]
  --> ⊢ 0 ≤ Hq p_tau p_e0 (gs p_vn p_VG) u + ∑ x ∈ range p_nf, ip (p_FF x) u ^ 2
  refine ext_trial (gs_slow p_vn p_VG).weight _ (fun _=>(mix_trial ..).rapid) (add_pos h.2.2.1 h.2.2.2.1) (fun u hu=>?_) hu
  --> hu✝ : Trial u✝;  hu : Test u
  --> ⊢ 0 ≤ Hq (p_tau1 + p_tau2) p_e0 (gs p_vn p_VG) u + ∑ j ∈ range p_nf, ip (mix p_bn p_A (bf p_BB) j) u ^ 2
  clear a b c d
  let g (i:ℕ) : Ga := ⟨p_Fc i,p_Fa i,p_Fx i,p_Fy i,p_Fz i,exp_pos _⟩
  let q (j:ℕ) : Ga := ⟨p_qqc j,p_qqa j,p_qqx j,p_qqy j,p_qqz j,by unfold p_qqa; /-> j : ℕ  ⊢ 0 < if j < p_Fn then p_Fa j else p_ba (j - p_Fn) -/ split_ifs <;> exact exp_pos _⟩
  have X : 0 ≤ Hq p_tau1 p_e0 (gs p_vn p_VG) u+∑ j∈range p_Fn,p_dd j*ip (gf (g j)) u^2 := by
    refine base_ineq g p_w (gs_slow p_vn p_VG).weight (fun _=>rfl) (fun _=>(exp_pos _).le) (fun x=>?_) (fun x=>?_) hu.trial
    --> x : Space  ⊢ ∑ j ∈ range p_Fn, p_w j * gf (g j) x ≤ p_tau1
    · simpa [gs,gf,g,p_Fc,p_gc,p_ga,p_gx,p_gy,p_gz,Ga.p] using A x
    --> x : Space  ⊢ 0 ≤ p_e0 + (gs p_vn p_VG x + ∑ j ∈ range p_Fn, p_w j * (g j).a * gf (g j) x)
    refine (B x).trans_eq ?_
    --> ⊢ p_e0 + gs (p_vn + p_Fn) (fun j => { c := p_hc j, a := p_ha j, x := p_hx j, y := p_hy j, z := p_hz j, pos := ⋯ }) x = …
    rw [gs,sum_range_add,gs]; refine congrArg _ (congrArg₂ _ (sum_congr rfl fun j hj=>?_) (sum_congr rfl fun j hj=>?_)) <;>
      simp [gf,g,p_VG,p_Fc,p_hc,p_ha,p_hx,p_hy,p_hz,Ga.p,mem_range.1 hj]
  have C (i j) : (q i).ap eri (q j)=p_C i j := by
    unfold p_C p_C0; split_ifs; rfl; exact eri_c (q i) (q j); omega
  have Y := swapF (n:=p_Fn) (m:=p_Fn+p_bn) (k:=p_nf) q (fun j=>gf (g j)) p_FF p_dd p_Hc p_K h.2.2.2.1 (fun j=>div_pos (mul_pos (exp_pos _) (exp_pos _)) (cub_pos (exp_pos _))) hu (fun j hj=>by
    --> j : ℕ;  hj : j < p_Fn
    --> ⊢ ∑ i ∈ range (p_Fn + p_bn), p_Hc j i * ip (gf (q i)) u = ip (gf (g j)) u - ∑ a ∈ range p_nf, p_K j a * ip (p_FF a) u
    rw [sum_range_add,sub_eq_add_neg]; refine congrArg₂ _ ?_ ?_
    --> ⊢ ∑ x ∈ range p_Fn, p_Hc j x * ip (gf (q x)) u = ip (gf (g j)) u
    · rw [← sum_kd hj fun j=>ip (gf (g j)) u]
      --> ⊢ ∑ x ∈ range p_Fn, p_Hc j x * ip (gf (q x)) u = ∑ c ∈ range p_Fn, kd j c * ip (gf (g c)) u
      exact sum_congr rfl fun i hi=>by simp only [p_Hc,q,g,p_qqc,p_qqa,p_qqx,p_qqy,p_qqz,if_pos (mem_range.1 hi)]
    --> ⊢ ∑ x ∈ range p_bn, p_Hc j (p_Fn + x) * ip (gf (q (p_Fn + x))) u = -∑ a ∈ range p_nf, p_K j a * ip (p_FF a) u
    · have k (i) : ¬ p_Fn+i < p_Fn := by omega
      simp only [p_FF,mix,ip_lc (f:=bf p_BB) (fun _=>gf_rapid _) hu.rapid,p_Hc,q,p_qqc,p_qqa,p_qqx,p_qqy,p_qqz,if_neg (k _),Nat.add_sub_cancel_left,neg_mul,sum_neg_distrib,sum_mul,mul_sum,mul_assoc]
      --> ⊢ -∑ x ∈ range p_bn, ∑ x_1 ∈ range p_nf, p_K j x_1 * (p_A x_1 x * ip (gf { c := p_bc x, a := p_ba x, x := p_bx x, y := p_by x, z := p_bz x, pos := ⋯ }) u) = -∑ x ∈ range p_nf, ∑ i ∈ range p_bn, p_K j x * (p_A x i * ip (bf p_BB i) u)
      rw [sum_comm]; rfl) (psd_congr h.2.2.2.2 fun i hi j hj=>by simp only [C,mul_comm (p_C _ _),p_Hs hj]; rw [p_Hs hi]; /-> i : ℕ;  hi : i < p_Fn;  j : ℕ;  hj : j < p_Fn  ⊢ (long) -/ rfl)
  --> Y : ∑ j ∈ range p_Fn, p_dd j * ip (gf (g j)) u ^ 2 ≤ p_tau2 * Tm u u + ∑ a ∈ range p_nf, ip (p_FF a) u ^ 2
  change 0 ≤ Hq (p_tau1+p_tau2) p_e0 (gs p_vn p_VG) u+∑ j∈range p_nf,ip (p_FF j) u^2
  unfold Hq at *; /-> X : 0 ≤ p_tau1 * Tm u u + p_e0 * ip u u + pv (gs p_vn p_VG) u + ∑ j ∈ range p_Fn, p_dd j * ip (gf (g j)) u ^ 2  ⊢ 0 ≤ (p_tau1 + p_tau2) * Tm u u + p_e0 * ip u u + pv (gs p_vn p_VG) u + ∑ j ∈ range p_nf, ip (p_FF j) u ^ 2 -/ linarith
lemma p_vv0 (i j:ℕ) : (triS p_vn fun k l=>((p_VG k).mul (p_VG l)).ap ovl ((p_BB i).mul (p_BB j)))=p_VV0 i j :=
  (tri_fast p_vn (fun k l=>(p_VG k).mul (p_VG l)) ((p_BB i).mul (p_BB j))).trans rfl
lemma p_main (H:Engp.Facts) {u} (hu:Trial u) : Hq p_t p_eta (fun _=>0) (fun x=>u x-lc p_r (fun a=>ip (p_FF a) u) p_PP x) ≤  Hq (p_tau+p_t) (p_e0+p_eta+p_eps) (gs p_vn p_VG) u+quad p_r p_Q (fun a=>ip (p_FF a) u) := by
  have S := Gm.cg (N:=p_S) (gmS p_BB) fun _ _=>rfl
  --> S : Gm (bf p_BB) (bf p_BB) p_S
  have T := Gm.cg (N:=p_T) (gmT p_BB) fun _ _=>rfl
  --> T : Gm (tf p_BB) (bf p_BB) p_T
  have TT := Gm.cg (N:=p_TT) (gmTT p_BB) fun _ _=>rfl
  --> TT : Gm (tf p_BB) (tf p_BB) p_TT
  have TV := Gm.cg (N:=p_TV) (gmTV p_vn p_VG p_BB) fun _ _=>rfl
  --> TV : Gm (tf p_BB) (vf (gs p_vn p_VG) p_BB) p_TV
  have V := Gm.cg (N:=p_V) ((gmV p_vn p_VG p_BB).sy fun _ _ _=>by simp only [vf,bf]; ring) fun _ _=>rfl
  --> V : Gm (vf (gs p_vn p_VG) p_BB) (bf p_BB) p_V
  have VV := Gm.cg (N:=p_VV) ((Gm.cg (N:=p_VV0) (gmVV p_vn p_VG p_BB) p_vv0).sy fun _ _ _=>mul_comm ..) fun _ _=>rfl
  --> VV : Gm (vf (gs p_vn p_VG) p_BB) (vf (gs p_vn p_VG) p_BB) p_VV
  have HB := Gm.cg (N:=p_HB) ((T.lin S p_tau p_e0).add V) fun _ _=>rfl
  --> HB : Gm (fa (fl p_tau p_e0 (tf p_BB) (bf p_BB)) (vf (gs p_vn p_VG) p_BB)) (bf p_BB) p_HB
  have HT := Gm.cg (N:=p_HT) ((TT.lin T.t p_tau p_e0).add TV.t) fun _ _=>rfl
  --> HT : Gm (fa (fl p_tau p_e0 (tf p_BB) (bf p_BB)) (vf (gs p_vn p_VG) p_BB)) (tf p_BB) p_HT
  have HV := Gm.cg (N:=p_HV) ((TV.lin V.t p_tau p_e0).add VV) fun _ _=>rfl
  --> HV : Gm (fa (fl p_tau p_e0 (tf p_BB) (bf p_BB)) (vf (gs p_vn p_VG) p_BB)) (vf (gs p_vn p_VG) p_BB) p_HV
  have HH := Gm.cg (N:=p_HH) ((HT.t.lin HB.t p_tau p_e0).add HV.t) fun _ _=>rfl
  --> HH : Gm (fa (fl p_tau p_e0 (tf p_BB) (bf p_BB)) (vf (gs p_vn p_VG) p_BB)) (fa (fl p_tau p_e0 (tf p_BB) (bf p_BB)) (vf (gs p_vn p_VG) p_BB)) p_HH
  have KB := Gm.cg (N:=p_KB) (T.lin S p_t p_eta) fun _ _=>rfl
  --> KB : Gm (fl p_t p_eta (tf p_BB) (bf p_BB)) (bf p_BB) p_KB
  have KT := Gm.cg (N:=p_KT) (TT.lin T.t p_t p_eta) fun _ _=>rfl
  --> KT : Gm (fl p_t p_eta (tf p_BB) (bf p_BB)) (tf p_BB) p_KT
  have KK := Gm.cg (N:=p_KK) (KT.t.lin KB.t p_t p_eta) fun _ _=>rfl
  --> KK : Gm (fl p_t p_eta (tf p_BB) (bf p_BB)) (fl p_t p_eta (tf p_BB) (bf p_BB)) p_KK
  have KH := Gm.cg (N:=p_KH) (HT.t.lin HB.t p_t p_eta) fun _ _=>rfl
  --> KH : Gm (fl p_t p_eta (tf p_BB) (bf p_BB)) (fa (fl p_tau p_e0 (tf p_BB) (bf p_BB)) (vf (gs p_vn p_VG) p_BB)) p_KH
  have uf := Gm.cg (N:=p_uf) ((p_gfb H).t.mx p_ln p_L) fun _ _=>rfl
  --> uf : Gm (mix p_ln p_L (bf p_BB)) p_FF p_uf
  have fh := Gm.cg (N:=p_fh) (p_mxA H HB.t) fun _ _=>rfl
  --> fh : Gm (mix p_bn p_A (bf p_BB)) (fa (fl p_tau p_e0 (tf p_BB) (bf p_BB)) (vf (gs p_vn p_VG) p_BB)) p_fh
  have hf := Gm.cg (N:=p_hf) (fh.t.mx p_ln p_L) fun _ _=>rfl
  --> hf : Gm (mix p_ln p_L (fa (fl p_tau p_e0 (tf p_BB) (bf p_BB)) (vf (gs p_vn p_VG) p_BB))) (mix p_bn p_A (bf p_BB)) p_hf
  have hb := Gm.cg (N:=p_hb) (HB.mx p_ln p_L) fun _ _=>rfl
  --> hb : Gm (mix p_ln p_L (fa (fl p_tau p_e0 (tf p_BB) (bf p_BB)) (vf (gs p_vn p_VG) p_BB))) (bf p_BB) p_hb
  have uh := Gm.cg (N:=p_uh) (hb.t.mx p_ln p_L) fun _ _=>rfl
  --> uh : Gm (mix p_ln p_L (bf p_BB)) (mix p_ln p_L (fa (fl p_tau p_e0 (tf p_BB) (bf p_BB)) (vf (gs p_vn p_VG) p_BB))) p_uh
  have kb := Gm.cg (N:=p_kb) (p_mxP KB) fun _ _=>rfl
  --> kb : Gm (mix p_m p_Pz (fl p_t p_eta (tf p_BB) (bf p_BB))) (bf p_BB) p_kb
  have pk := Gm.cg (N:=p_pk) (p_mxP kb.t) fun _ _=>rfl
  --> pk : Gm (mix p_m p_Pz (bf p_BB)) (mix p_m p_Pz (fl p_t p_eta (tf p_BB) (bf p_BB))) p_pk
  have fk := Gm.cg (N:=p_fk) (p_mxA H kb.t) fun _ _=>rfl
  --> fk : Gm (mix p_bn p_A (bf p_BB)) (mix p_m p_Pz (fl p_t p_eta (tf p_BB) (bf p_BB))) p_fk
  have kK := Gm.cg (N:=p_kK) (p_mxP KK) fun _ _=>rfl
  --> kK : Gm (mix p_m p_Pz (fl p_t p_eta (tf p_BB) (bf p_BB))) (fl p_t p_eta (tf p_BB) (bf p_BB)) p_kK
  have kk := Gm.cg (N:=p_kk) (p_mxP kK.t) fun _ _=>rfl
  --> kk : Gm (mix p_m p_Pz (fl p_t p_eta (tf p_BB) (bf p_BB))) (mix p_m p_Pz (fl p_t p_eta (tf p_BB) (bf p_BB))) p_kk
  have kH := Gm.cg (N:=p_kH) (p_mxP KH) fun _ _=>rfl
  --> kH : Gm (mix p_m p_Pz (fl p_t p_eta (tf p_BB) (bf p_BB))) (fa (fl p_tau p_e0 (tf p_BB) (bf p_BB)) (vf (gs p_vn p_VG) p_BB)) p_kH
  have hH_ := Gm.cg (N:=p_hH_) (HH.t.mx p_ln p_L) fun _ _=>rfl
  --> hH_ : Gm (mix p_ln p_L (fa (fl p_tau p_e0 (tf p_BB) (bf p_BB)) (vf (gs p_vn p_VG) p_BB))) (fa (fl p_tau p_e0 (tf p_BB) (bf p_BB)) (vf (gs p_vn p_VG) p_BB)) p_hH_
  have m1 := Gm.cg (N:=p_m1) (hH_.lin kH 1 2) fun _ _=>rfl
  --> m1 : Gm (fl 1 2 (mix p_ln p_L (fa (fl p_tau p_e0 (tf p_BB) (bf p_BB)) (vf (gs p_vn p_VG) p_BB))) (mix p_m p_Pz (fl p_t p_eta (tf p_BB) (bf p_BB)))) (fa (fl p_tau p_e0 (tf p_BB) (bf p_BB)) (vf (gs p_vn p_VG) p_BB)) p_m1
  have w1 := Gm.cg (N:=p_w1) (m1.t.mx p_ln p_L) fun _ _=>rfl
  --> w1 : Gm (mix p_ln p_L (fa (fl p_tau p_e0 (tf p_BB) (bf p_BB)) (vf (gs p_vn p_VG) p_BB))) (fl 1 2 (mix p_ln p_L (fa (fl p_tau p_e0 (tf p_BB) (bf p_BB)) (vf (gs p_vn p_VG) p_BB))) (mix p_m p_Pz (fl p_t p_eta (tf p_BB) (bf p_BB)))) p_w1
  have nF := Gm.cg (N:=p_nF) ((p_gff H).mx p_r p_N) fun _ _=>rfl
  --> nF : Gm (mix p_r p_N p_FF) p_FF p_nF
  have m2 := Gm.cg (N:=p_m2) (nF.lin (hf.add fk.t) 1 2) fun _ _=>rfl
  --> m2 : Gm (fl 1 2 (mix p_r p_N p_FF) (fa (mix p_ln p_L (fa (fl p_tau p_e0 (tf p_BB) (bf p_BB)) (vf (gs p_vn p_VG) p_BB))) (mix p_m p_Pz (fl p_t p_eta (tf p_BB) (bf p_BB))))) p_FF p_m2
  have w2 := Gm.cg (N:=p_w2) (m2.t.mx p_r p_N) fun _ _=>rfl
  --> w2 : Gm (mix p_r p_N p_FF) (fl 1 2 (mix p_r p_N p_FF) (fa (mix p_ln p_L (fa (fl p_tau p_e0 (tf p_BB) (bf p_BB)) (vf (gs p_vn p_VG) p_BB))) (mix p_m p_Pz (fl p_t p_eta (tf p_BB) (bf p_BB))))) p_w2
  have sV := gs_slow p_vn p_VG
  --> sV : Slow (gs p_vn p_VG)
  have s0 : Slow fun _:Space=>(0:ℝ) := by fun_prop
  --> s0 : Slow fun x => 0
  exact engine sV H.1.1 H.1.2.1 (fun a=>Sd.lc sV (f:=bf p_BB) (h:=fa (fl p_tau p_e0 (tf p_BB) (bf p_BB)) (vf (gs p_vn p_VG) p_BB)) (fun i=>sd_g p_tau p_e0 sV (p_BB i) fun _=>rfl) p_ln (p_L a))
    (fun a=>Sd.lc s0 (f:=bf p_BB) (h:=fl p_t p_eta (tf p_BB) (bf p_BB)) (fun i=>sd_g p_t p_eta s0 (p_BB i) fun _=>by simp [fl,tf,bf]) p_m (p_Pz a)) w1 w2 kk uh pk uf (p_base H) hu
end
end

-- Module Rad
def Rad.Facts : Prop :=
  (((0 : ℝ) < Numerics.«hgg_») ∧ (((0 : ℝ) < Numerics.«dl») ∧ (((0 : ℝ) < Numerics.«lam») ∧ (((0 : ℝ) < Numerics.«th») ∧ (((0 : ℝ) < Numerics.«e_t») ∧ (((0 : ℝ) < Numerics.«ep0») ∧ ((∀ «j» : ℕ, «j» < Numerics.«ggn» → ((0 : ℝ) ≤ (Numerics.«ggc» «j»))) ∧ (∀ «c» : ℕ, «c» < (3 : … (the rest restates the numerics in Lean)
section
noncomputable section
open QM Real Finset Numerics
structure Rd where
  (c a:ℝ)
  pos : 0<a
def rf (g:Rd) (x:Space) := g.c*exp (-g.a*‖x‖^2)
@[fun_prop] lemma rf_r (g) : Rapid (rf g) := Trial.rapid (by have := g.pos; unfold rf; /-> this : 0 < g.a  ⊢ Trial fun x => g.c * rexp (-g.a * ‖x‖ ^ 2) -/ fun_prop (disch:=positivity))
@[fun_prop] lemma rf_s (g) : Slow (rf g) := (rf_r g).slow
lemma rf_c (g x y) : rf g (x-y)=rf g (y-x) := by rw [rf,rf,norm_sub_rev]
def Rd.cv (g h:Rd) : Rd := ⟨cvc g.c g.a h.c h.a,cva g.a h.a,div_pos (mul_pos g.pos h.pos) (add_pos g.pos h.pos)⟩
lemma hcv (g h:Rd) (A B:Space) : HI (fun z=>rf g (z-A)*rf h (z-B)) (rf (g.cv h) (B-A)) := by
  rw [rf_c]; convert (hgi (add_pos g.pos h.pos) A B).mul (g.c*h.c) using 1
  --> ⊢ … = fun x => g.c * h.c * (rexp (-g.a * ‖x - A‖ ^ 2) * rexp (-h.a * ‖x - B‖ ^ 2))
  · ext; unfold rf; /-> ⊢ g.c * rexp (-g.a * ‖x✝ - A‖ ^ 2) * (h.c * rexp (-h.a * ‖x✝ - B‖ ^ 2)) = g.c * h.c * (rexp (-g.a * ‖x✝ - A‖ ^ 2) * rexp (-h.a * ‖x✝ - B‖ ^ 2)) -/ ring
  --> ⊢ rf (g.cv h) (A - B) = g.c * h.c * (rexp (-(g.a * h.a / (g.a + h.a)) * ‖A - B‖ ^ 2) * cub (g.a + h.a))
  simp only [rf,Rd.cv,cvc,cva]; /-> ⊢ g.c * h.c * cub (g.a + h.a) * … = g.c * h.c * (rexp (-(g.a * h.a / (g.a + h.a)) * ‖A - B‖ ^ 2) * cub (g.a + h.a)) -/ ring
def rE (b:ℕ) : Rd := ⟨al b,Ea b,exp_pos _⟩
def rP (b:ℕ) : Rd := ⟨be b,Pa b,exp_pos _⟩
def rG (b:ℕ) : Rd := ⟨ggc b,gga b,exp_pos _⟩
def rS (b j:ℕ) : Rd := ⟨sgc b j,sga b j,exp_pos _⟩
def rT (b:ℕ) : Rd := ⟨rtc b,rta b,exp_pos _⟩
def sP (c) := pt (sx c) (sy c) (sz c)
def Kf (x) := ∑ b∈range NB,rf ((rE b).cv (rE b)) x
def Sf (x) := ∑ b∈range NB,rf ((rE b).cv (rP b)) x
def Gf (x) := ∑ j∈range ggn,rf (rG j) x
def Pf (x) := (∑ b∈range NB,rf ((rP b).cv (rP b)) x)+lam^2*∑ j∈range ggn,∑ l∈range ggn,rf ((rG j).cv (rG l)) x
def Ve (x) := ∑ b∈range NB,∑ j∈range sgn,rf ((rS b j).cv (rE b)) (x-sP (sgs j))
def Vp (x) := ∑ b∈range NB,∑ j∈range sgn,rf ((rS b j).cv (rP b)) (x-sP (sgs j))
def Wt (x) := ∑ j∈range rtn,∑ l∈range ggn,rf ((rT j).cv (rG l)) (x-sP (rts j))
@[fun_prop] lemma Kf_r : Rapid Kf := by unfold Kf; /-> ⊢ Rapid fun x => ∑ b ∈ range NB, rf ((rE b).cv (rE b)) x -/ fun_prop
@[fun_prop] lemma Kf_s : Slow Kf := Kf_r.slow
@[fun_prop] lemma Sf_r : Rapid Sf := by unfold Sf; /-> ⊢ Rapid fun x => ∑ b ∈ range NB, rf ((rE b).cv (rP b)) x -/ fun_prop
@[fun_prop] lemma Sf_s : Slow Sf := Sf_r.slow
@[fun_prop] lemma Gf_r : Rapid Gf := by unfold Gf; /-> ⊢ Rapid fun x => ∑ j ∈ range ggn, rf (rG j) x -/ fun_prop
@[fun_prop] lemma Gf_s : Slow Gf := Gf_r.slow
@[fun_prop] lemma Pf_r : Rapid Pf := by unfold Pf; /-> ⊢ Rapid fun x => ∑ b ∈ range NB, rf ((rP b).cv (rP b)) x + lam ^ 2 * ∑ j ∈ range ggn, ∑ l ∈ range ggn, rf ((rG j).cv (rG l)) x -/ fun_prop
@[fun_prop] lemma Pf_s : Slow Pf := Pf_r.slow
@[fun_prop] lemma Ve_r : Rapid Ve := by unfold Ve; /-> ⊢ Rapid fun x => ∑ b ∈ range NB, ∑ j ∈ range sgn, rf ((rS b j).cv (rE b)) (x - sP (sgs j)) -/ fun_prop
@[fun_prop] lemma Ve_s : Slow Ve := Ve_r.slow
@[fun_prop] lemma Vp_r : Rapid Vp := by unfold Vp; /-> ⊢ Rapid fun x => ∑ b ∈ range NB, ∑ j ∈ range sgn, rf ((rS b j).cv (rP b)) (x - sP (sgs j)) -/ fun_prop
@[fun_prop] lemma Vp_s : Slow Vp := Vp_r.slow
@[fun_prop] lemma Wt_r : Rapid Wt := by unfold Wt; /-> ⊢ Rapid fun x => ∑ j ∈ range rtn, ∑ l ∈ range ggn, rf ((rT j).cv (rG l)) (x - sP (rts j)) -/ fun_prop
@[fun_prop] lemma Wt_s : Slow Wt := Wt_r.slow
abbrev Mn := Minorant 0 6
lemma Mn.fin {f P B} (h:Mn f P) (c:∀ i<10000,B≤ P (mesh i) (mesh (i+1)) 0+∑ k∈range 6,min 0 (P (mesh i) (mesh (i+1)) (k+1))) {r:ℝ} (hr:0<r) : B≤ f r := by
  have e : mesh 0=0 := by simp [mesh]
  exact Minorant.le (g:=mesh) (by rw [e]; exact h) c (by omega) e.ge hr (by rw [e]; exact hr.le) (.inl (by simp [mesh]))
lemma mg (c) {a} (h:0<a) : Mn (fun r=>c*exp (-a*r^2)) (pg c a) := minorant_gaussian c h.le
lemma ms (n) {f:ℕ→ℝ→ℝ} {P:ℕ→ℝ→ℝ→ℕ→ℝ} (h:∀ j,Mn (f j) (P j)) : Mn (fun r=>∑ j∈range n,f j r) (fun r R k=>∑ j∈range n,P j r R k) := Minorant.sum fun j _=>h j
lemma mp (g:Rd) : Mn (fun r=>g.c*exp (-g.a*r^2)) (pg g.c g.a) := mg _ g.pos
lemma mn (g:Rd) : Mn (fun r=>-g.c*exp (-g.a*r^2)) (pg (-g.c) g.a) := mg _ g.pos
lemma mk' (t) (g:Rd) : Mn (fun r=>t*g.c*exp (-g.a*r^2)) (pg (t*g.c) g.a) := mg _ g.pos
def wf (x:Space) := 1/‖x‖-Kf x+2*ep0
lemma wf_ok (P:Pair.Facts) (H:Rad.Facts) (x:Space) (hx:x≠0) (a b:ℝ) : 2*(a*b)-omg ‖x‖*a^2≤ wf x*b^2 := by
  have r := norm_pos_iff.2 hx
  --> r : 0 < ‖x‖
  have m (j) : 0< mma j := exp_pos _
  have o (j) : 0<omb j := exp_pos _
  have A := Mn.fin (((minorant_poles 0 1 (by simp)).add (ms NB fun b=>mn ((rE b).cv (rE b)))).add (ms mmn fun j=>mg (-mmc j) (m j))) H.2.1 r
  --> A : -ep0 ≤ 0 / ‖x‖ ^ 2 + 1 / ‖x‖ + ∑ j ∈ range NB, -((rE j).cv (rE j)).c * rexp (-((rE j).cv (rE j)).a * ‖x‖ ^ 2) + ∑ j ∈ range mmn, -mmc j * rexp (-mma j * ‖x‖ ^ 2)
  have B := Mn.fin (ms mmn fun j=>mg (mmc j) (m j)) H.2.2.1 r
  --> B : -ep0 ≤ ∑ j ∈ range mmn, mmc j * rexp (-mma j * ‖x‖ ^ 2)
  have C := Mn.fin ((((ms mmn fun j=>mg (om0*mmc j) (m j)).add (ms omn fun t=>mg (ep0*omc_ t) (o t))).add (ms omn fun t=>ms mmn fun j=>mg (omc_ t*mmc j) (add_pos (o t) (m j)))).add (mg (-1) P.1)) H.2.2.2.1 r
  --> C : -(ep0 * om0) ≤ ∑ j ∈ range mmn, om0 * mmc j * rexp (-mma j * ‖x‖ ^ 2) + ∑ j ∈ range omn, ep0 * omc_ j * rexp (-omb j * ‖x‖ ^ 2) + ∑ j ∈ range omn, ∑ j_1 ∈ range mmn, omc_ j * mmc j_1 * rexp (-(omb j + mma j_1) * ‖x‖ ^ 2) + -1 * rexp (-oma * ‖x‖ ^ 2)
  simp only [neg_add,add_mul,exp_add,mul_mul_mul_comm (omc_ _) (mmc _),← sum_mul_sum,mul_assoc om0,mul_assoc ep0,← mul_sum] at C
  --> C : -(ep0 * om0) ≤ om0 * ∑ i ∈ range mmn, mmc i * rexp (-mma i * ‖x‖ ^ 2) + ep0 * ∑ i ∈ range omn, omc_ i * rexp (-omb i * ‖x‖ ^ 2) + ∑ x_1 ∈ range omn, omc_ x_1 * rexp (-omb x_1 * ‖x‖ ^ 2) * ∑ i ∈ range mmn, mmc i * rexp (-mma i * ‖x‖ ^ 2) + -1 * rexp (-oma * ‖x‖ ^ 2)
  simp only [neg_mul _ (exp _),sum_neg_distrib,zero_div,← rf.eq_1,← Kf.eq_1] at A
  --> A : -ep0 ≤ 0 + 1 / ‖x‖ + -Kf x + -∑ x_1 ∈ range mmn, mmc x_1 * rexp (-mma x_1 * ‖x‖ ^ 2)
  unfold omg wf
  --> ⊢ 2 * (a * b) - rexp (oma * ‖x‖ ^ 2) * (om0 + ∑ t ∈ range omn, omc_ t * rexp (-omb t * ‖x‖ ^ 2)) * a ^ 2 ≤ (1 / ‖x‖ - Kf x + 2 * ep0) * b ^ 2
  generalize ∑ j∈range mmn,mmc j*exp (-mma j*‖x‖^2)=M at *
  --> M : ℝ;  B : -ep0 ≤ M
  --> C : -(ep0 * om0) ≤ om0 * M + … + ∑ x_1 ∈ range omn, … * M + -1 * rexp (-oma * ‖x‖ ^ 2)
  --> A : -ep0 ≤ 0 + 1 / ‖x‖ + -Kf x + -M
  try simp only [← sum_mul] at C
  --> C : -(ep0 * om0) ≤ … + (∑ i ∈ range omn, omc_ i * rexp (-omb i * ‖x‖ ^ 2)) * M + -1 * rexp (-oma * ‖x‖ ^ 2)
  generalize ∑ j∈range omn,omc_ j*exp (-omb j*‖x‖^2)=O at *
  --> O : ℝ;  C : -(ep0 * om0) ≤ om0 * M + ep0 * O + O * M + -1 * rexp (-oma * ‖x‖ ^ 2)
  --> ⊢ 2 * (a * b) - rexp (oma * ‖x‖ ^ 2) * (om0 + O) * a ^ 2 ≤ (1 / ‖x‖ - Kf x + 2 * ep0) * b ^ 2
  have D := mul_le_mul_of_nonneg_left (show exp (-oma*‖x‖^2)≤ (om0+O)*(M+ep0) by linarith) (exp_pos (oma*‖x‖^2)).le
  --> D : rexp (oma * ‖x‖ ^ 2) * rexp (-oma * ‖x‖ ^ 2) ≤ rexp (oma * ‖x‖ ^ 2) * ((om0 + O) * (M + ep0))
  rw [← exp_add,neg_mul,add_neg_cancel,exp_zero,← mul_assoc] at D
  --> D : 1 ≤ rexp (oma * ‖x‖ ^ 2) * (om0 + O) * (M + ep0)
  generalize exp (oma*‖x‖^2)*(om0+O)=w at *
  --> w : ℝ;  D : 1 ≤ w * (M + ep0)  ⊢ 2 * (a * b) - w * a ^ 2 ≤ (1 / ‖x‖ - Kf x + 2 * ep0) * b ^ 2
  have p : 0<w := by by_contra! h; /-> h : w ≤ 0  ⊢ False -/ nlinarith
  have : 2*(a*b)-w*a^2≤ (M+ep0)*b^2 := le_of_mul_le_mul_left (by nlinarith [sq_nonneg (w*a-b),mul_le_mul_of_nonneg_right D (sq_nonneg b)]) p
  exact this.trans (mul_le_mul_of_nonneg_right (by linarith) (sq_nonneg b))
lemma g_ok (H:Rad.Facts) {x:Space} (hx:x≠0) : -c0≤ hgg_/‖x‖^2+ -1/‖x‖+Sf x+Gf x :=
  Mn.fin (((minorant_poles hgg_ (-1) (.inl H.1.1)).add (ms NB fun b=>mp ((rE b).cv (rP b)))).add (ms ggn fun j=>mp (rG j))) H.2.2.2.2.1 (norm_pos_iff.2 hx)
def barP (n) (c a:ℕ→ℝ) (t R T:ℝ) (k:ℕ) := ∑ j∈range n,(pg (t/2*(3*c j)) (a j) R T k+psh (t/2*(-2*a j*c j)) (a j) R T k+∑ l∈range n,psh (t/2*(-c j*c l)) (a j+a l) R T k)
lemma bart (n) (c a:ℕ→ℝ) (ha:∀ j,0<a j) {t e:ℝ} (ht:0<t) {f P} (M:Mn f P)
    (C:∀ i<10000,-e≤ (barP n c a t (mesh i) (mesh (i+1)) 0+P (mesh i) (mesh (i+1)) 0)+∑ k∈range 6,min 0 (barP n c a t (mesh i) (mesh (i+1)) (k+1)+P (mesh i) (mesh (i+1)) (k+1)))
    {U:(Space→ℝ)} (hU:Slow U) (s:ℝ) (y:Space) (E:∀ x,f ‖x-y‖= -s*U x) {u} (hu:Trial u) : s*pv U u≤ t*Tm u u+e*ip u u := by
  have A {r} (hr:0<r) := Mn.fin ((ms n fun j=>((mg (t/2*(3*c j)) (ha j)).add (minorant_shell (t/2*(-2*a j*c j)) (ha j))).add (ms n fun l=>minorant_shell (t/2*(-c j*c l)) (add_pos (ha j) (ha l)))).add M) C hr
  --> A : ∀ {r : ℝ}, 0 < r → -e ≤ ∑ j ∈ range n, (t / 2 * (3 * c j) * rexp (-a j * r ^ 2) + t / 2 * (-2 * a j * c j) * r ^ 2 * rexp (-a j * r ^ 2) + ∑ j_1 ∈ range n, t / 2 * (-c j * c j_1) * r ^ 2 * rexp (-(a j + a j_1) * r ^ 2)) + f r
  have sl (j) : Slow fun x:Space=>exp (-a j*‖x-y‖^2) := Trial.slow (by have:=ha j; /-> j : ℕ;  this : 0 < a j  ⊢ Trial fun x => rexp (-a j * ‖x - y‖ ^ 2) -/ fun_prop (disch:=positivity))
  have k {u} (hu:Trial u) : form₁ (fun x=>(e-s*U x)/t) u u=Tm u u+(e*ip u u-s*pv U u)/t := by
    rw [form₁_self (by fun_prop) hu,Tm_self hu,((((hip hu.rapid hu.rapid).mul e).sub ((hpv hU.weight hu.rapid).mul s)).mul t⁻¹).eq fun x=>by ring]; /-> ⊢ 2 * Tm u u / 2 + t⁻¹ * (e * ip u u - s * pv U u) = Tm u u + (e * ip u u - s * pv U u) / t -/ ring
  have := hu.le_form₁ (v:=fun x=>(e-s*U x)/t) (s:=(∅:Finset ℕ)) (u:=0) (c:=0) (e:=0) (by fun_prop) (by simp) fun v hv=>by
    --> v : Space → ℝ;  hv : Test v
    --> ⊢ (0 * ∫ (x : Space), v x ^ 2) - ∑ a ∈ ∅, 0 a * (∫ (x : Space), 0 a x * v x) ^ 2 ≤ form₁ (fun x => (e - s * U x) / t) v v
    have := barta_radial (C:=∅) (w:=fun _=>1) (V:=fun x=>-2*((e-s*U x)/t)) (g:=fun r=>r*∑ j∈range n,c j*exp (-a j*r^2))
      (g':=fun r=>1*(∑ j∈range n,c j*exp (-a j*r^2))+r*∑ j∈range n,c j*(exp (-a j*r^2)*(-a j*(2*r)))) hv y Set.countable_empty (by fun_prop)
      (fun r _ _=>(hasDerivAt_id' r).mul (.fun_sum fun j _=>((HasDerivAt.const_mul (-a j) (by simpa using hasDerivAt_pow 2 r)).exp).const_mul _))
      (by fun_prop) (Slow.weight (by fun_prop)) (by fun_prop) (by fun_prop) fun x r hr er=>⟨zero_le_one,by simp,by
        --> x : Space;  r : ℝ;  hr : r > 0;  er : ‖x - y‖ = r
        --> ⊢ -2 * ((e - s * U x) / t) ≤ 1 * ∑ j ∈ range n, c j * rexp (-a j * r ^ 2) + r * ∑ j ∈ range n, c j * (rexp (-a j * r ^ 2) * (-a j * (2 * r))) + 2 * (r * ∑ j ∈ range n, c j * rexp (-a j * r ^ 2)) / r - (r * ∑ j ∈ range n, c j * rexp (-a j * r ^ 2)) ^ 2 / 1
        have B := A hr; have F := E x; rw [er] at F
        --> B : -e ≤ ∑ j ∈ range n, (t / 2 * (3 * c j) * rexp (-a j * r ^ 2) + t / 2 * (-2 * a j * c j) * r ^ 2 * rexp (-a j * r ^ 2) + ∑ j_1 ∈ range n, t / 2 * (-c j * c j_1) * r ^ 2 * rexp (-(a j + a j_1) * r ^ 2)) + f r
        --> F : f r = -s * U x
        have q (j l) : t/2*(-c j*c l)*r^2*exp (-(a j+a l)*r^2)=(-t/2*r^2)*((c j*exp (-a j*r^2))*(c l*exp (-a l*r^2))) := by rw [neg_add,add_mul,exp_add]; /-> ⊢ t / 2 * (-c j * c l) * r ^ 2 * (rexp (-a j * r ^ 2) * rexp (-a l * r ^ 2)) = … -/ ring
        have q2 (j) : t/2*(3*c j)*exp (-a j*r^2)+t/2*(-2*a j*c j)*r^2*exp (-a j*r^2)=t/2*3*(c j*exp (-a j*r^2))+t/2*r*(c j*(exp (-a j*r^2)*(-a j*(2*r)))) := by ring
        simp only [q,q2,sum_add_distrib,← mul_sum,← sum_mul,F] at B ⊢
        --> B : -e ≤ t / 2 * 3 * ∑ i ∈ range n, c i * rexp (-a i * r ^ 2) + t / 2 * r * ∑ i ∈ range n, c i * (rexp (-a i * r ^ 2) * (-a i * (2 * r))) + -t / 2 * r ^ 2 * ((∑ i ∈ range n, c i * rexp (-a i * r ^ 2)) * ∑ i ∈ range n, c i * rexp (-a i * r ^ 2)) + -s * U x
        generalize ∑ j∈range n,c j*exp (-a j*r^2)=X at *
        --> X : ℝ;  B : -e ≤ t / 2 * 3 * X + … + -t / 2 * r ^ 2 * (X * X) + -s * U x
        --> ⊢ -2 * ((e - s * U x) / t) ≤ 1 * X + … + 2 * (r * X) / r - (r * X) ^ 2 / 1
        generalize ∑ j∈range n,c j*(exp (-a j*r^2)*(-a j*(2*r)))=Y at *
        --> Y : ℝ;  B : -e ≤ t / 2 * 3 * X + t / 2 * r * Y + -t / 2 * r ^ 2 * (X * X) + -s * U x
        --> ⊢ -2 * ((e - s * U x) / t) ≤ 1 * X + r * Y + 2 * (r * X) / r - (r * X) ^ 2 / 1
        rw [← mul_div_assoc,div_le_iff₀ ht,show 2*(r*X)/r=2*X by field_simp]; /-> ⊢ -2 * (e - s * U x) ≤ (1 * X + r * Y + 2 * X - (r * X) ^ 2 / 1) * t -/ linarith⟩
    --> this : ∫ (x : Space), -2 * ((e - s * U x) / t) * v x ^ 2 ≤ ∫ (x : Space), 1 * gradSq v x
    simp only [mul_assoc,integral_const_mul,one_mul] at this
    --> this : -2 * ∫ (a : Space), (e - s * U a) / t * v a ^ 2 ≤ ∫ (x : Space), gradSq v x
    rw [form₁_self (by fun_prop) hv.trial,sum_empty]; /-> ⊢ (0 * ∫ (x : Space), v x ^ 2) - 0 ≤ (∫ (x : Space), gradSq v x) / 2 + ∫ (x : Space), (e - s * U x) / t * v x ^ 2 -/ linarith
  --> this : (0 * ∫ (x : Space), u x ^ 2) - ∑ a ∈ ∅, 0 a * (∫ (x : Space), 0 a x * u x) ^ 2 ≤ form₁ (fun x => (e - s * U x) / t) u u
  rw [k hu,sum_empty,zero_mul,sub_zero] at this
  --> this : 0 ≤ Tm u u + (e * ip u u - s * pv U u) / t
  have := mul_nonneg ht.le this
  --> this : 0 ≤ t * (Tm u u + (e * ip u u - s * pv U u) / t)
  rw [mul_add,mul_div_cancel₀ _ ht.ne'] at this; /-> this : 0 ≤ t * Tm u u + (e * ip u u - s * pv U u) -/ linarith
lemma bar1 (H:Rad.Facts) (y) {u} (hu:Trial u) : (1+dl)*pv (fun x=>Gf (x-y)) u≤ e_t*Tm u u+e_eta*ip u u :=
  bart f1n f1c f1a (fun _=>exp_pos _) H.1.2.2.2.2.1 (ms ggn fun j=>mk' (-(1+dl)) (rG j)) H.2.2.2.2.2.1 (by fun_prop) _ y (fun x=>by simp only [Gf,rf,mul_sum,mul_assoc]) hu
lemma bar2 (H:Rad.Facts) (y) {u} (hu:Trial u) : (1/2)*pv (fun x=>Pf (x-y)) u≤ th*Tm u u+pk*ip u u :=
  bart f2n f2c f2a (fun _=>exp_pos _) H.1.2.2.2.1 ((ms NB fun b=>mk' (-(1/2)) ((rP b).cv (rP b))).add (ms ggn fun j=>ms ggn fun l=>mk' (-(lam^2/2)) ((rG j).cv (rG l)))) H.2.2.2.2.2.2.1 (by fun_prop) _ y (fun x=>by simp only [Pf,rf,← mul_sum,mul_assoc]; ring) hu
def Site (f:(Space→ℝ)) (P:ℕ→ℝ→ℝ→ℕ→ℝ) := ∃ F:ℕ→ℝ→ℝ,(∀ c,Mn (F c) (P c)) ∧ ∀ x,f x=∑ c∈range (NS+3),F c ‖x-sP c‖
lemma mn0 : Mn (fun _=>0) fun _ _ _=>0 := by intro _; /-> r✝ : ℝ  ⊢ ∀ (R x : ℝ), 0 ≤ 0 → 0 ≤ r✝ → 0 < x → r✝ ≤ x → (r✝ < R → x ≤ R) → ∑ k ∈ range (6 + 1), (fun x x_1 x_2 => 0) r✝ R k * (if r✝ < R then (x ^ 2 - r✝ ^ 2) / (R ^ 2 - r✝ ^ 2) else 0) ^ k ≤ (fun x => 0) x -/ simp
lemma Site.add {f g P Q} (a:Site f P) (b:Site g Q) : Site (fun x=>f x+g x) fun c r R k=>P c r R k+Q c r R k := by
  obtain ⟨F,a,c⟩ := a; obtain ⟨G,b,d⟩ := b
  --> F : ℕ → ℝ → ℝ;  a : ∀ (c : ℕ), Mn (F c) (P c)
  --> c : ∀ (x : Space), f x = ∑ c ∈ range (NS + 3), F c ‖x - sP c‖;  G : ℕ → ℝ → ℝ
  --> b : ∀ (c : ℕ), Mn (G c) (Q c);  d : ∀ (x : Space), g x = ∑ c ∈ range (NS + 3), G c ‖x - sP c‖
  exact ⟨_,fun c=>(a c).add (b c),fun x=>by simp only [c,d,sum_add_distrib]⟩
lemma ss (n) {f:ℕ→(Space→ℝ)} {P:ℕ→ℕ→ℝ→ℝ→ℕ→ℝ} (h:∀ j<n,Site (f j) (P j)) : Site (fun x=>∑ j∈range n,f j x) fun c r R k=>∑ j∈range n,P j c r R k := by
  induction n with
  --> h : ∀ j < 0, Site (f j) (P j)
  --> ⊢ Site (fun x => ∑ j ∈ range 0, f j x) fun c r R k => ∑ j ∈ range 0, P j c r R k
  | zero => exact ⟨_,fun _=>mn0,by simp⟩
  --> ih : (∀ j < n, Site (f j) (P j)) → Site (fun x => ∑ j ∈ range n, f j x) fun c r R k => ∑ j ∈ range n, P j c r R k
  --> h : ∀ j < n + 1, Site (f j) (P j)
  --> ⊢ Site (fun x => ∑ j ∈ range (n + 1), f j x) fun c r R k => ∑ j ∈ range (n + 1), P j c r R k
  | succ n ih => simp only [sum_range_succ]; /-> ⊢ Site (fun x => ∑ j ∈ range n, f j x + f n x) fun c r R k => ∑ j ∈ range n, P j c r R k + P n c r R k -/ exact (ih fun j k=>h j (by omega)).add (h n (by omega))
lemma s1 {f P} (s) (h:s<NS+3) (M:Mn f P) : Site (fun x=>f ‖x-sP s‖) fun c r R k=>if s=c then P r R k else 0 :=
  ⟨fun c r=>if s=c then f r else 0,fun c=>by by_cases e:s=c <;> simp only [e,if_true,if_false]; exacts [M,mn0],fun x=>(sum_mask h fun c=>f ‖x-sP c‖).symm⟩
lemma Site.fin {f P} (h:Site f P) (B:ℕ→ℝ) (C:∀ c<NS+3,∀ i<10000,-B c≤ P c (mesh i) (mesh (i+1)) 0+∑ k∈range 6,min 0 (P c (mesh i) (mesh (i+1)) (k+1))) : ∀ᵐ x,-∑ c∈range (NS+3),B c≤ f x := by
  obtain ⟨F,a,b⟩ := h
  --> F : ℕ → ℝ → ℝ;  a : ∀ (c : ℕ), Mn (F c) (P c)
  --> b : ∀ (x : Space), f x = ∑ c ∈ range (NS + 3), F c ‖x - sP c‖
  filter_upwards [ae_all_iff.2 fun c=>volume.ae_ne (sP c)] with x hx
  --> x : Space;  hx : ∀ (i : ℕ), x ≠ sP i
  rw [b,← sum_neg_distrib]; /-> ⊢ ∑ x ∈ range (NS + 3), -B x ≤ ∑ c ∈ range (NS + 3), F c ‖x - sP c‖ -/ exact sum_le_sum fun c hc=>(a c).fin (C c (mem_range.1 hc)) (norm_sub_pos_iff.2 (hx c))
lemma sg3 (j) : sgs j<NS+3 := by unfold sgs; /-> ⊢ j % 3 < NS + 3 -/ omega
lemma vn_s (x) : vn x=∑ c∈range 3,nZ c/‖x-sP c‖ := sum_congr rfl fun c h=>by simp only [sP,nP,sx,sy,sz,if_pos (mem_range.1 h)]
lemma site_e (H:Rad.Facts) : ∀ᵐ x,-∑ c∈range (NS+3),ce c≤ (∑ c∈range 3,hz c/‖x-sP c‖^2)+ -vn x+Ve x+ -gs e_vn e_VG x :=
  ((((ss 3 fun j h=>s1 j (by omega) (minorant_poles (hz j) (-nZ j) (.inl (H.1.2.2.2.2.2.2.2 j h)))).add (ss NB fun b _=>ss sgn fun j _=>s1 _ (sg3 j) (mp ((rS b j).cv (rE b))))).add
    (ss e_vn fun j _=>s1 (e_vs j) (Nat.mod_lt _ (by omega)) (mn ⟨e_vc j,e_va j,exp_pos _⟩))).fin ce H.2.2.2.2.2.2.2.1).mono fun x h=>by
      --> ⊢ -∑ c ∈ range (NS + 3), ce c ≤ ∑ c ∈ range 3, hz c / ‖x - sP c‖ ^ 2 + -vn x + Ve x + -gs e_vn e_VG x
      simp only [neg_mul _ (exp _),neg_div,sum_add_distrib,sum_neg_distrib] at h; rw [vn_s]; /-> h : -∑ c ∈ range (NS + 3), ce c ≤ ∑ x_1 ∈ range 3, hz x_1 / ‖x - sP x_1‖ ^ 2 + -∑ x_1 ∈ range 3, nZ x_1 / ‖x - sP x_1‖ + … + -∑ x_1 ∈ range e_vn, e_vc x_1 * rexp (-e_va x_1 * ‖x - sP (e_vs x_1)‖ ^ 2)  ⊢ -∑ c ∈ range (NS + 3), ce c ≤ … + -∑ c ∈ range 3, nZ c / ‖x - sP c‖ + Ve x + -gs e_vn e_VG x -/ exact h
lemma site_p (H:Rad.Facts) : ∀ᵐ x,-∑ c∈range (NS+3),cp c≤ vn x+ -Vp x+ -Wt x+ -gs p_vn p_VG x :=
  (((((ss 3 fun j h=>s1 j (by omega) (minorant_poles 0 (nZ j) (.inr ⟨rfl,by unfold nZ; split_ifs <;> norm_num⟩))).add (ss NB fun b _=>ss sgn fun j _=>s1 _ (sg3 j) (mn ((rS b j).cv (rP b))))).add
    (ss rtn fun j _=>ss ggn fun l _=>s1 (rts j) (Nat.mod_lt _ (by omega)) (mn ((rT j).cv (rG l))))).add
    (ss p_vn fun j _=>s1 (p_vs j) (Nat.mod_lt _ (by omega)) (mn ⟨p_vc j,p_va j,exp_pos _⟩))).fin cp H.2.2.2.2.2.2.2.2.1).mono fun x h=>by
      --> ⊢ -∑ c ∈ range (NS + 3), cp c ≤ vn x + -Vp x + -Wt x + -gs p_vn p_VG x
      simp only [neg_mul _ (exp _),zero_div,zero_add,sum_neg_distrib] at h; rw [vn_s]; exact h
end
end

-- Module Up
def Up.Facts : Prop :=
  (∀ «i» : ℕ, «i» < (7 : ℕ) → ((0 : ℝ) < (Numerics.«uW» «i» «i»))) ∧
  (∀ «i» : ℕ, «i» < (7 : ℕ) → ((0 : ℝ) < (Numerics.«vW» «i» «i»))) ∧
  True
section
noncomputable section
open QM Real Finset Numerics
lemma regP : Regular particles := by
  refine Mild.regular ?_ (fun i=>by rw [mass_eq]; exact one_pos) (sector_labels _ _)
  --> ⊢ Mild particles.potential
  simp only [particles,moving,nuclei_eq,List.map,List.sum_cons,List.sum_nil]; fun_prop
lemma hatt (g:Ga) (y:Space) : HI (fun x=>1/‖x-y‖*gf g x) (att g.c g.a g.x g.y g.z (y 0) (y 1) (y 2)) := ⟨by fun_prop,by
  --> ⊢ ∫ (x : Space), (fun x => 1 / ‖x - y‖ * gf g x) x = att g.c g.a g.x g.y g.z (y.ofLp 0) (y.ofLp 1) (y.ofLp 2)
  simp only [← hg_zero,hg,mul_left_comm _ g.c]; rw [integral_const_mul,hermiteGauss_coulomb g.pos,hc0]; /-> ⊢ g.c * (2 * π / g.a * boys 0 (g.a * ((g.p - y).ofLp 0 ^ 2 + (g.p - y).ofLp 1 ^ 2 + (g.p - y).ofLp 2 ^ 2))) = … -/ rfl⟩
def uB (i:ℕ) : Ga := ⟨ubc i,uba i,ubx i,uby i,ubz i,exp_pos _⟩
def uM (i j) := (uB i).mul (uB j)
lemma uM_f (i j x) : bf uB i x*bf uB j x=gf (uM i j) x := (gf_mul ..).symm
lemma uE_eq (i j k l) : ∫ x,∫ y,gf (uM i j) x*gf (uM k l) y/‖x-y‖ = uE i j k l := by
  have a (i j) : gf (uM i j)=gf (uM (max i j) (min i j)) := by
    ext x; /-> x : Space  ⊢ gf (uM i j) x = gf (uM (max i j) (min i j)) x -/ rcases le_total i j with h|h <;> simp [h,← uM_f,mul_comm]
  have b (g h:Ga) : g.ap eri h=h.ap eri g := by
    simp only [Ga.ap,eri,mul_comm h.c,mul_comm h.a,add_comm h.a,show dsq g.x g.y g.z h.x h.y h.z=dsq h.x h.y h.z g.x g.y g.z by unfold dsq; ring]
  rw [a i j,a k l,eri_eq,uE,uE1]; split_ifs with h
  --> h : max k l ≤ max i j
  --> ⊢ Ga.ap eri (uM (max i j) (min i j)) (uM (max k l) (min k l)) = uE0 (max i j) (min i j) (max k l) (min k l)
  · rw [uE0,if_pos ⟨min_le_max,min_le_max,h⟩]; /-> ⊢ … = eri (umc (max i j) (min i j)) (uma (max i j) (min i j)) (umx (max i j) (min i j)) (umy (max i j) (min i j)) (umz (max i j) (min i j)) (umc (max k l) (min k l)) (uma (max k l) (min k l)) (umx (max k l) (min k l)) (umy (max k l) (min k l)) (umz (max k l) (min k l)) -/ rfl
  --> h : ¬max k l ≤ max i j
  --> ⊢ Ga.ap eri (uM (max i j) (min i j)) (uM (max k l) (min k l)) = uE0 (max k l) (min k l) (max i j) (min i j)
  · rw [uE0,if_pos ⟨min_le_max,min_le_max,by omega⟩,b]; /-> ⊢ Ga.ap eri (uM (max k l) (min k l)) (uM (max i j) (min i j)) = eri (umc (max k l) (min k l)) (uma (max k l) (min k l)) (umx (max k l) (min k l)) (umy (max k l) (min k l)) (umz (max k l) (min k l)) (umc (max i j) (min i j)) (uma (max i j) (min i j)) (umx (max i j) (min i j)) (umy (max i j) (min i j)) (umz (max i j) (min i j)) -/ rfl
lemma huV (i j) : HI (fun x=>vn x*gf (uM i j) x) (uV i j) :=
  (HI.sum (range 3) fun c _=>(hatt (uM i j) (nP c)).mul (nZ c)).cg fun x=>by rw [vn,sum_mul]; /-> ⊢ ∑ i_1 ∈ range 3, nZ i_1 / ‖x - nP i_1‖ * gf (uM i j) x = ∑ i_1 ∈ range 3, nZ i_1 * (1 / ‖x - nP i_1‖ * gf (uM i j) x) -/ exact sum_congr rfl fun _ _=>by ring
def cpot (g:Ga) (y:Space) := ∫ x,1/‖x-y‖*gf g x
lemma huE (i j k l) : HI (fun y=>gf (uM i j) y*cpot (uM k l) y) (uE i j k l) := by
  have I : Integrable (fun p:Space×Space=>gf (uM i j) p.1*gf (uM k l) p.2/‖p.1-p.2‖) := by fun_prop
  refine HI.cg ⟨I.integral_prod_left,uE_eq i j k l⟩ fun y=>?_
  --> y : Space
  --> ⊢ gf (uM i j) y * cpot (uM k l) y = ∫ (y_1 : Space), gf (uM i j) (y, y_1).1 * gf (uM k l) (y, y_1).2 / ‖(y, y_1).1 - (y, y_1).2‖
  rw [cpot,← integral_const_mul]; congr 1; ext x; simp only [norm_sub_rev x]; /-> x : Space  ⊢ gf (uM i j) y * (1 / ‖y - x‖ * gf (uM k l) x) = gf (uM i j) y * gf (uM k l) x / ‖y - x‖ -/ ring
lemma uT_eq (i j) : Tm (bf uB i) (bf uB j)=uT i j := (Tm_gf _ (gf_trial _)).trans (ip_tg ..)
lemma lab (i:Fin 14) : (![0,0,0,0,0,0,0,1,1,1,1,1,1,1,2]:Fin 15→ℕ) i.castSucc = if i.val<7 then 0 else 1 := by revert i; /-> ⊢ ∀ (i : Fin 14), ![0, 0, 0, 0, 0, 0, 0, 1, 1, 1, 1, 1, 1, 1, 2] i.castSucc = if ↑i < 7 then 0 else 1 -/ decide
lemma fub {F:Config 15→ℝ} (h:Integrable F) : ∫ x,F x=∫ y:Space,∫ z:Config 14,F (Fin.snoc z y) := by
  have m := (volume_preserving_piFinSuccAbove (fun _:Fin 15=>Space) (Fin.last 14)).symm
  --> m : MeasurePreserving (⇑(MeasurableEquiv.piFinSuccAbove (fun x => Space) (Fin.last 14)).symm) volume volume
  rw [← m.integral_comp']
  --> ⊢ ∫ (x : Space × (Fin 14 → Space)), F ((MeasurableEquiv.piFinSuccAbove (fun x => Space) (Fin.last 14)).symm x) ∂volume = …
  refine (integral_prod _ ((m.integrable_comp_emb (MeasurableEquiv.measurableEmbedding _)).2 h)).trans ?_
  --> ⊢ ∫ (x : Space) (y : Fin 14 → Space), (F ∘ ⇑…) (x, y) = …
  simp only [← Fin.insertNth_last']; /-> ⊢ … = ∫ (y : Space) (z : Config 14), F ((Fin.last 14).insertNth y z) -/ rfl
lemma prod_up {Φ:Config 14→ℝ} {φ:(Space→ℝ)} (hΦ:Trial Φ) (dΦ:Differentiable ℝ Φ) (P:Pauli 7 Φ) (N:∫ x,Φ x^2=1) (hφ:Trial φ) (dφ:Differentiable ℝ φ) {E v:ℝ}
    (I:HI (fun y=>(molecule 14 7 ((1,y)::nuclei)).energy Φ*φ y^2) v) (L:Tm φ φ+v<E*ip φ φ) : quantity<E := by
  let ψ (x:Config 15) := Φ (fun i=>x i.castSucc)*φ (x (Fin.last 14))
  let A : Config 15→L[ℝ]Config 14 := .pi fun i=>.proj i.castSucc
  let B : Config 15→L[ℝ]Space := .proj (Fin.last 14)
  have T : Trial ψ := (hΦ.tensor hφ).comp (A:=A.prod B) ⟨.clm _,1,fun x=>by
    --> x : Config 15  ⊢ ‖x‖ ≤ 1 * (1 + ‖(A.prod B) x‖)
    refine le_trans (b:=‖(A x,B x)‖) ((pi_norm_le_iff_of_nonneg (norm_nonneg _)).2 fun i=>?_) (by simp)
    --> i : Fin 15  ⊢ ‖x i‖ ≤ ‖(A x, B x)‖
    induction i using Fin.lastCases with
    --> ⊢ ‖x (Fin.last 14)‖ ≤ ‖(A x, B x)‖
    | last => exact le_max_right _ _
    --> i : Fin 14  ⊢ ‖x i.castSucc‖ ≤ ‖(A x, B x)‖
    | cast i => exact (norm_le_pi_norm (A x) i).trans (le_max_left _ _)⟩
  have D (v x) : pd v ψ x=Φ (A x)*pd (B v) φ (B x)+φ (B x)*pd (A v) Φ (A x) := by
    have := ((dΦ _).hasFDerivAt.comp x A.hasFDerivAt).mul ((dφ _).hasFDerivAt.comp x B.hasFDerivAt)
    --> this : HasFDerivAt (Φ ∘ ⇑A * φ ∘ ⇑B) ((Φ ∘ ⇑A) x • fderiv ℝ φ (B x) ∘SL B + (φ ∘ ⇑B) x • fderiv ℝ Φ (A x) ∘SL A) x
    exact congrArg (· v) this.fderiv
  have sn (z:Config 14) (y) : ψ (Fin.snoc z y)=Φ z*φ y := by simp only [ψ,Fin.snoc_castSucc,Fin.snoc_last]
  have a0 (z:Config 14) (y) : A (Fin.snoc z y)=z := funext fun i=>Fin.snoc_castSucc (α:=fun _=>Space) ..
  have b0 (z:Config 14) (y) : B (Fin.snoc z y)=y := Fin.snoc_last (α:=fun _=>Space) (n:=14) y z
  have a1 (i k) : A (unitOf (Fin.castSucc i) k)=unitOf i k := funext fun j=>by simp [A,unitOf,Pi.single_apply]
  have a2 (k) : A (unitOf (Fin.last 14) k)=0 := funext fun j=>Pi.single_eq_of_ne (M:=fun _=>Space) (Fin.castSucc_lt_last j).ne _
  have b1 (i:Fin 14) (k) : B (unitOf i.castSucc k)=0 := Pi.single_eq_of_ne (M:=fun _=>Space) (Fin.castSucc_lt_last i).ne' _
  have b2 (k) : B (unitOf (Fin.last 14) k)=unit k := Pi.single_eq_same (M:=fun _=>Space) (Fin.last 14) (unit k)
  have z1 (x) : pd 0 φ x=0 := map_zero _
  have z2 (x) : pd 0 Φ x=0 := map_zero _
  refine regP.groundEnergy_lt ((smoothable_labels _ _).admits T fun i j h l x=>?_) ?_
  --> i j : Fin 15;  h : i ≠ j
  --> l : ![0, 0, 0, 0, 0, 0, 0, 1, 1, 1, 1, 1, 1, 1, 2] i = ![0, 0, 0, 0, 0, 0, 0, 1, 1, 1, 1, 1, 1, 1, 2] j
  --> x : Fin 15 → Space
  --> ⊢ ψ (x ∘ ⇑(Equiv.swap i j)) = if ![0, 0, 0, 0, 0, 0, 0, 1, 1, 1, 1, 1, 1, 1, 2] i ∈ [] then ψ x else -ψ x
  · have : ∀ i j:Fin 15,i≠j→(![0,0,0,0,0,0,0,1,1,1,1,1,1,1,2]:Fin 15→ℕ) i=(![0,0,0,0,0,0,0,1,1,1,1,1,1,1,2]:Fin 15→ℕ) j→∃ a b:Fin 14,i=a.castSucc ∧ j=b.castSucc ∧ a≠b ∧ (a.val<7↔b.val<7) := by decide +kernel
    obtain ⟨a,b,rfl,rfl,c,d⟩ := this i j h l
    --> a b : Fin 14;  h : a.castSucc ≠ b.castSucc;  l : … a.castSucc = … b.castSucc;  c : a ≠ b
    --> d : ↑a < 7 ↔ ↑b < 7
    --> ⊢ ψ (x ∘ ⇑(Equiv.swap a.castSucc b.castSucc)) = if … a.castSucc ∈ [] then ψ x else -ψ x
    rw [if_neg List.not_mem_nil]
    --> ⊢ ψ (x ∘ ⇑(Equiv.swap a.castSucc b.castSucc)) = -ψ x
    simp only [ψ,Function.comp,(Fin.castSucc_injective 14).swap_apply,Equiv.swap_apply_of_ne_of_ne (Fin.castSucc_lt_last a).ne' (Fin.castSucc_lt_last b).ne']
    --> ⊢ (Φ fun i => x ((Equiv.swap a b) i).castSucc) * φ (x (Fin.last 14)) = -((Φ fun i => x i.castSucc) * φ (x (Fin.last 14)))
    rw [← neg_mul,← P a b c d]; /-> ⊢ … = Φ ((fun i => x i.castSucc) ∘ ⇑(Equiv.swap a b)) * φ (x (Fin.last 14)) -/ rfl
  --> ⊢ particles.energy ψ < E * ∫ (x : Config 15), ψ x ^ 2
  clear_value ψ
  have w := regP.weight
  --> w : Weight particles.potential
  rw [Particles.energy,fub (by fun_prop),fub (by fun_prop)]
  --> ⊢ ∫ (y : Space) (z : Config 14), kinetic particles.mass ψ (Fin.snoc z y) + particles.potential (Fin.snoc z y) * ψ (Fin.snoc z y) ^ 2 < E * ∫ (y : Space) (z : Config 14), ψ (Fin.snoc z y) ^ 2
  convert L using 1
  --> ⊢ … = Tm φ φ + v
  · refine ((((hT hφ).mul (1/2)).add I).eq fun y=>?_).trans (by ring)
    --> y : Space
    --> ⊢ ∫ (z : Config 14), … = 1 / 2 * gradSq φ y + (molecule 14 7 ((1, y) :: nuclei)).energy Φ * φ y ^ 2
    have J : HI _ ((molecule 14 7 ((1,y)::nuclei)).energy Φ) := HI.of (by have:=(regular_molecule 14 7 ((1,y)::nuclei)).weight; /-> this : Weight (molecule 14 7 ((1, y) :: nuclei)).potential  ⊢ Integrable (fun x => kinetic (molecule 14 7 ((1, y) :: nuclei)).mass Φ x + (molecule 14 7 ((1, y) :: nuclei)).potential x * Φ x ^ 2) volume -/ fun_prop)
    --> J : HI (fun x => kinetic (molecule 14 7 ((1, y) :: nuclei)).mass Φ x + (molecule 14 7 ((1, y) :: nuclei)).potential x * Φ x ^ 2) ((molecule 14 7 ((1, y) :: nuclei)).energy Φ)
    refine (((HI.mul ⟨by fun_prop,N⟩ (gradSq φ y/2)).add (J.mul (φ y^2))).eq fun z=>?_).trans (by ring)
    --> z : Config 14
    --> ⊢ … = gradSq φ y / 2 * Φ z ^ 2 + φ y ^ 2 * (kinetic (molecule 14 7 ((1, y) :: nuclei)).mass Φ z + (molecule 14 7 ((1, y) :: nuclei)).potential z * Φ z ^ 2)
    have v (y) : (nuclei.map fun n=>n.1/‖y-n.2‖).sum = vn y := by simp [nuclei_eq,vn,sum_range_succ]; /-> ⊢ nZ 0 / ‖y - nP 0‖ + (nZ 1 / ‖y - nP 1‖ + nZ 2 / ‖y - nP 2‖) = nZ 0 / ‖y - nP 0‖ + nZ 1 / ‖y - nP 1‖ + nZ 2 / ‖y - nP 2‖ -/ ring
    rw [pot_eq,kinetic_eq,kinetic_eq,Fin.sum_univ_castSucc]
    simp only [gradSqOf,D,sn,a0,b0,a1,a2,b1,b2,z1,z2,mass_eq,molecule,coulomb,nuclearRepulsion,nrep_eq,List.map,List.sum_cons,one_mul,v,Fin.snoc_castSucc,Fin.snoc_last,mul_zero,zero_add,add_zero,mul_pow,← mul_sum,← sum_div,gradSq,sum_sub_distrib,sum_add_distrib,sum_neg_distrib]
    ring
  --> ⊢ E * ∫ (y : Space) (z : Config 14), ψ (Fin.snoc z y) ^ 2 = E * ip φ φ
  · simp only [sn,mul_pow,integral_mul_const,N,one_mul,ip_self]
lemma upper (H:Up.Facts) {E:ℝ} (h:uel*unorm+upos<E*unorm) : quantity<E := by
  have tb (p) (_:p<ubn) : Trial (bf uB p) := gf_trial _
  have db (p) : Differentiable ℝ (bf uB p) := by
    have : Differentiable ℝ fun x:Space=>‖x-(uB p).p‖^2 := (differentiable_id.sub_const _).norm_sq ℝ
    exact ((this.const_mul _).exp).const_mul _
  have O : Orbitals 7 (combine ubn (bf uB) uU) := orbitals_of_gramSchmidt tb uS uC uW (fun p _ q _=>ip_gg _ _) (fun j _ i _=>by rw [uW]) (fun i p=>by rw [uU]) H.1
  have O2 : Orbitals 7 (combine ubn (bf uB) vU) := orbitals_of_gramSchmidt tb uS vC vW (fun p _ q _=>ip_gg _ _) (fun j _ i _=>by rw [vW]) (fun i p=>by rw [vU]) H.2.1
  obtain ⟨a,b,c⟩ := occupy_spec (N:=14) O O2 rfl
  --> a : Trial (occupy 14 7 (combine ubn (bf uB) uU) (combine ubn (bf uB) vU))
  --> b : Pauli 7 (occupy 14 7 (combine ubn (bf uB) uU) (combine ubn (bf uB) vU))
  --> c : ∫ (x : Config 14), occupy 14 7 (combine ubn (bf uB) uU) (combine ubn (bf uB) vU) x ^ 2 = 1
  have tφ : Trial (lc ubn up (bf uB)) := lc_trial fun _=>gf_trial _
  have I := ((hip tφ.rapid tφ.rapid).mul uel).add (HI.sum (range ubn) fun p _=>HI.sum (range ubn) fun q _=>((huV p q).sub (HI.sum (range ubn) fun r _=>HI.sum (range ubn) fun s _=>(huE p q r s).mul (uP r s+vP r s))).mul (up p*up q))
  refine prod_up a ?_ b c tφ (by unfold lc; fun_prop) (I.cg fun y=>?_) ?_
  --> ⊢ Differentiable ℝ (occupy 14 7 (combine ubn (bf uB) uU) (combine ubn (bf uB) vU))
  · have k {N} (f:Fin N→Space→ℝ) (h:∀ i,Differentiable ℝ (f i)) : Differentiable ℝ (slater 7 f) := by
      unfold slater; simp only [Matrix.det_apply',Matrix.of_apply]; /-> ⊢ Differentiable ℝ fun x => (∑ σ, ↑↑(Equiv.Perm.sign σ) * ∏ i, sameSpin 7 (σ i) i * f i (x (σ i))) / √(Slater.count N 7) -/ fun_prop
    exact k _ fun i=>by split_ifs <;> unfold combine <;> fun_prop
  --> y : Space
  --> ⊢ (molecule 14 7 ((1, y) :: nuclei)).energy (occupy 14 7 (combine ubn (bf uB) uU) (combine ubn (bf uB) vU)) * lc ubn up (bf uB) y ^ 2 = uel * (lc ubn up (bf uB) y * lc ubn up (bf uB) y) + ∑ i ∈ range ubn, ∑ i_1 ∈ range ubn, up i * up i_1 * (vn y * gf (uM i i_1) y - ∑ i_2 ∈ range ubn, ∑ i_3 ∈ range ubn, (uP i_2 i_3 + vP i_2 i_3) * (gf (uM i i_1) y * cpot (uM i_2 i_3) y))
  · have v (y) : (nuclei.map fun n=>n.1/‖y-n.2‖).sum = vn y := by simp [nuclei_eq,vn,sum_range_succ]; ring
    have f (p q) : form₁ (fun x=>-(1/‖x-y‖+vn x)) (bf uB p) (bf uB q) = (uT p q-uV p q)-cpot (uM p q) y := by
      have t (p) : Trial (bf uB p) := gf_trial _
      rw [← uT_eq,Tm,form₁_eq (by fun_prop) (t p) (t q),form₁_eq (by fun_prop) (t p) (t q),
        (((huV p q).add (HI.of (hatt (uM p q) y).1)).mul (-1)).eq (g:=fun x=>-(1/‖x-y‖+vn x)*(bf uB p x*bf uB q x)) fun x=>by rw [uM_f]; /-> x : Space  ⊢ -(1 / ‖x - y‖ + vn x) * gf (uM p q) x = -1 * (vn x * gf (uM p q) x + 1 / ‖x - y‖ * gf (uM p q) x) -/ ring]
      --> ⊢ ∑ k, (∫ (x : Space), pd (unit k) (bf uB p) x * pd (unit k) (bf uB q) x) / 2 + -1 * (uV p q + ∫ (x : Space), 1 / ‖x - y‖ * gf (uM p q) x) = (∑ k, (∫ (x : Space), pd (unit k) (bf uB p) x * pd (unit k) (bf uB q) x) / 2 + ∫ (x : Space), 0 * (bf uB p x * bf uB q x)) - uV p q - cpot (uM p q) y
      simp only [zero_mul,integral_zero,cpot]; /-> ⊢ … = … + 0 - uV p q - ∫ (x : Space), 1 / ‖x - y‖ * gf (uM p q) x -/ ring
    rw [← form_self,(elements_molecule 14 7 _).density (P:=uP) (Q:=vP) tb O O2 rfl (fun _ _=>rfl) (fun _ _=>rfl)]
    simp only [nuclearRepulsion,nrep_eq,List.map,List.sum_cons,one_mul,v,f,Pi.mul_apply,uM_f,uE_eq,mul_sub _ _ (cpot _ _),sum_sub_distrib]
    --> ⊢ (vn y + nrep + (∑ x ∈ range ubn, ∑ x_1 ∈ range ubn, (uP x x_1 + vP x x_1) * (uT x x_1 - uV x x_1) - ∑ x ∈ range ubn, ∑ x_1 ∈ range ubn, (uP x x_1 + vP x x_1) * cpot (uM x x_1) y) + (∑ x ∈ range ubn, ∑ x_1 ∈ range ubn, ∑ x_2 ∈ range ubn, ∑ x_3 ∈ range ubn, ((uP x x_1 + vP x x_1) * (uP x_2 x_3 + vP x_2 x_3) - uP x x_3 * uP x_1 x_2 - vP x x_3 * vP x_1 x_2) * uE x x_1 x_2 x_3) / 2) * lc ubn up (bf uB) y ^ 2 = …
    simp only [mul_left_comm _ (gf _ y),← mul_sum]
    --> ⊢ … = … + ∑ x ∈ range ubn, ∑ x_1 ∈ range ubn, up x * up x_1 * (vn y * gf (uM x x_1) y - gf (uM x x_1) y * ∑ i ∈ range ubn, ∑ i_1 ∈ range ubn, (uP i i_1 + vP i i_1) * cpot (uM i i_1) y)
    generalize (∑ r∈range ubn,∑ s∈range ubn,(uP r s+vP r s)*cpot (uM r s) y)=C
    --> C : ℝ
    --> ⊢ (vn y + nrep + (… - C) + …) * lc ubn up (bf uB) y ^ 2 = … + ∑ x ∈ range ubn, ∑ x_1 ∈ range ubn, up x * up x_1 * (vn y * gf (uM x x_1) y - gf (uM x x_1) y * C)
    have e (p q) : up p*up q*(vn y*gf (uM p q) y-gf (uM p q) y*C)=(up p*bf uB p y)*((up q*bf uB q y)*(vn y-C)) := by rw [← uM_f]; /-> ⊢ up p * up q * (vn y * (bf uB p y * bf uB q y) - bf uB p y * bf uB q y * C) = … -/ ring
    simp only [e,← mul_sum,← sum_mul,uel,lc]; ring
  --> ⊢ Tm (lc ubn up (bf uB)) (lc ubn up (bf uB)) + (uel * ip (lc ubn up (bf uB)) (lc ubn up (bf uB)) + ∑ i ∈ range ubn, ∑ i_1 ∈ range ubn, up i * up i_1 * (uV i i_1 - ∑ i_2 ∈ range ubn, ∑ i_3 ∈ range ubn, (uP i_2 i_3 + vP i_2 i_3) * uE i i_1 i_2 i_3)) < E * ip (lc ubn up (bf uB)) (lc ubn up (bf uB))
  · rw [(gmS uB).qd,show Tm (lc ubn up (bf uB)) (lc ubn up (bf uB))=_ from form₁_sum_sum (by fun_prop) _ _ _ _ (fun _ _=>gf_trial _) (fun _ _=>gf_trial _)]
    --> ⊢ ∑ i ∈ range ubn, ∑ j ∈ range ubn, up i * form₁ (fun x => 0) (bf uB i) (bf uB j) * up j + (uel * quad ubn (fun i j => Ga.ap ovl (uB i) (uB j)) up + …) < E * quad ubn (fun i j => Ga.ap ovl (uB i) (uB j)) up
    have := uT_eq; unfold Tm at this
    --> this : ∀ (i j : ℕ), form₁ (fun x => 0) (bf uB i) (bf uB j) = uT i j
    simp only [this]; rw [add_left_comm]; /-> ⊢ … + (∑ x ∈ range ubn, ∑ x_1 ∈ range ubn, up x * uT x x_1 * up x_1 + …) < … -/ exact h
end
end

-- Module Low
def Low.Facts : Prop :=
  (Numerics.psd Numerics.«e_r» fun «i» «j» : ℕ => (((if ((Numerics.«e_nf» ≤ «i») ∧ («i» < (Numerics.«e_nf» + Numerics.«e_q»))) then (if ((Numerics.«e_nf» ≤ «j») ∧ («j» < (Numerics.«e_nf» + Numerics.«e_q»))) then (Numerics.«MM» («i» - Numerics.«e_nf») («j» - Numerics.«e_nf»)) … (the rest restates the numerics in Lean)
section
noncomputable section
open QM Real Finset Numerics
def Pk (a:ℝ) (f P:(Space→ℝ)) := PosKernel fun y z:Space=>a-f y-f z+P (z-y)
lemma Pk.mk' {A γ f P:(Space→ℝ)} {a} (h0:HI (fun z=>A z*A z) a) (h1:∀ y,HI (fun z=>A z*γ (z-y)) (f y)) (h2:∀ y w,HI (fun z=>γ (z-y)*γ (z-w)) (P (w-y))) : Pk a f P := by
  have h (y w) : HI (fun z=>(A z-γ (z-y))*(A z-γ (z-w))) _ := (((h0.sub (h1 y)).sub (h1 w)).add (h2 y w)).cg fun z=>by ring
  --> h : ∀ (y w : Space), HI (fun z => (A z - γ (z - y)) * (A z - γ (z - w))) (a - f y - f w + P (w - y))
  refine ⟨fun y w=>(h y w).2.symm.trans ((h w y).eq fun _=>mul_comm ..),fun n c x=>?_⟩
  --> n : ℕ;  c : Fin n → ℝ;  x : Fin n → Space
  --> ⊢ 0 ≤ ∑ i, ∑ j, c i * (a - f (x i) - f (x j) + P (x j - x i)) * c j
  simp only [mul_right_comm _ _ (c _)]
  --> ⊢ 0 ≤ ∑ x_1, ∑ x_2, c x_1 * c x_2 * (a - f (x x_1) - f (x x_2) + P (x x_2 - x x_1))
  exact (HI.sum _ fun i _=>HI.sum _ fun j _=>(h (x i) (x j)).mul (c i*c j)).pos fun z=>by
    --> z : Space  ⊢ 0 ≤ ∑ i, ∑ i_1, c i * c i_1 * ((A z - γ (z - x i)) * (A z - γ (z - x i_1)))
    simp only [mul_mul_mul_comm (c _) (c _),← sum_mul_sum]; /-> ⊢ 0 ≤ (∑ i, c i * (A z - γ (z - x i))) * ∑ i, c i * (A z - γ (z - x i)) -/ exact mul_self_nonneg _
lemma rbd {f:(Space→ℝ)} (h:Rapid f) : ∃ C,∀ x,|f x|≤ C := by simpa using h.decay 0
lemma Pk.le {a f P u B} (h:Pk a f P) (hf:Rapid f) (hP:Rapid P) (hu:Rapid u) (n:ip u u=1) (b:∀ y,pv (fun x=>P (x-y)) u≤ B) : 2*pv f u≤ a+B := by
  obtain ⟨C,c⟩ := rbd hf; obtain ⟨D,d⟩ := rbd hP
  --> C : ℝ;  c : ∀ (x : Space), |f x| ≤ C;  D : ℝ;  d : ∀ (x : Space), |P x| ≤ D
  have := hf.measurable; have := hP.measurable; have := hP.slow
  --> this✝¹ : Measurable f;  this✝ : Measurable P;  this : Slow P
  have k := h.integral_nonneg (m:=volume) (σ:=fun x=>u x^2) (C:=|a|+C+C+D) (by fun_prop) (fun x y=>by
    --> x y : Space  ⊢ |a - f x - f y + P (y - x)| ≤ |a| + C + C + D
    linarith [c x,c y,d (y-x),abs_add_le (a-f x-f y) (P (y-x)),abs_sub (a-f x) (f y),abs_sub a (f x)]) (by fun_prop)
  --> k : 0 ≤ ∫ (y : Space), u y ^ 2 * ∫ (z : Space), (a - f y - f z + P (z - y)) * u z ^ 2
  have N := hip hu hu; rw [n] at N
  --> N : HI (fun x => u x * u x) 1
  have e (y) : ∫ z,(a-f y-f z+P (z-y))*u z^2=_ := (((N.mul (a-f y)).sub (hpv hf.weight hu)).add (hpv (V:=fun x=>P (x-y)) (by fun_prop) hu)).eq fun z=>by ring
  --> e : ∀ (y : Space), ∫ (z : Space), (a - f y - f z + P (z - y)) * u z ^ 2 = (a - f y) * 1 - pv f u + pv (fun x => P (x - y)) u
  have i : Integrable fun p:Space×Space=>P (p.2-p.1)*(u p.1*u p.2)^2 := by fun_prop
  have I := HI.of (f:=fun y=>∫ z,P (z-y)*(u y*u z)^2) i.integral_prod_left
  --> I : HI (fun y => ∫ (z : Space), P (z - y) * (u y * u z) ^ 2) (∫ (x : Space) (z : Space), P (z - x) * (u x * u z) ^ 2)
  have e2 (y) : ∫ z,P (z-y)*(u y*u z)^2=u y^2*pv (fun x=>P (x-y)) u := by simp only [pv,← integral_const_mul]; congr 1; ext; /-> ⊢ P (x✝ - y) * (u y * u x✝) ^ 2 = u y ^ 2 * (P (x✝ - y) * u x✝ ^ 2) -/ ring
  simp only [e2] at I
  --> I : HI (fun y => u y ^ 2 * pv (fun x => P (x - y)) u) (∫ (y : Space), u y ^ 2 * pv (fun x => P (x - y)) u)
  rw [(((N.mul (a-pv f u)).sub (hpv hf.weight hu)).add I).eq fun y=>by rw [e]; ring] at k
  --> k : 0 ≤ (a - pv f u) * 1 - pv f u + ∫ (y : Space), u y ^ 2 * pv (fun x => P (x - y)) u
  linarith [I.le (N.mul B) (.of_forall fun y=>by nlinarith [b y,sq_nonneg (u y)])]
def Ga.r (g:Ga) : Rd := ⟨g.c,g.a,g.pos⟩
def dG (i j) := (e_BB i).mul (e_BB j)
def rho (x) := ∑ i∈range e_m,∑ j∈range (i+1),DW i j*gf (dG i j) x
def Wf (y) := ∑ i∈range e_m,∑ j∈range (i+1),DW i j*∑ l∈range ggn,rf ((dG i j).r.cv (rG l)) (y-(dG i j).p)
@[fun_prop] lemma Wf_r : Rapid Wf := by unfold Wf; fun_prop
@[fun_prop] lemma Wf_s : Slow Wf := Wf_r.slow
lemma HI.ss {ι κ:Type} (s:Finset ι) (t:Finset κ) {f:ι→(Space→ℝ)} {g:κ→(Space→ℝ)} {v:ι→κ→ℝ} (h:∀ i j,HI (fun x=>f i x*g j x) (v i j)) : HI (fun x=>(∑ i∈s,f i x)*∑ j∈t,g j x) (∑ i∈s,∑ j∈t,v i j) :=
  (HI.sum _ fun i _=>HI.sum _ fun j _=>h i j).cg fun _=>sum_mul_sum ..
lemma hrho (n) {g:ℕ→(Space→ℝ)} {v:ℕ→ℕ→ℕ→ℝ} (h:∀ i j l,HI (fun x=>gf (dG i j) x*g l x) (v i j l)) : HI (fun x=>rho x*∑ l∈range n,g l x) (∑ i∈range e_m,∑ j∈range (i+1),DW i j*∑ l∈range n,v i j l) :=
  (HI.sum _ fun i _=>HI.sum _ fun j _=>(HI.sum _ fun l _=>h i j l).mul _).cg fun x=>by simp only [rho,sum_mul,← mul_sum,mul_assoc]
lemma hW (y) : HI (fun z=>rho z*Gf (z-y)) (Wf y) := hrho ggn fun i j l=>hcv (dG i j).r (rG l) (dG i j).p y
def tG (i:ℕ) : Ga := ⟨rtc i,rta i,rtx i,rty i,rtz i,exp_pos _⟩
lemma hdn : HI (fun z=>(rho z-gs rtn tG z)^2) dnorm := by
  have a (i k) : HI (fun x=>(∑ j∈range (i+1),DW i j*gf (dG i j) x)*∑ j∈range (k+1),DW k j*gf (dG k j) x) (DR i k) :=
    (HI.sum _ fun j _=>(HI.sum _ fun l _=>(hgg (dG i j) (dG k l)).mul (DW k l)).mul (DW i j)).cg fun x=>by
      --> i k : ℕ;  x : Space
      --> ⊢ (∑ j ∈ range (i + 1), DW i j * gf (dG i j) x) * ∑ j ∈ range (k + 1), DW k j * gf (dG k j) x = ∑ i_1 ∈ range (i + 1), DW i i_1 * ∑ i_2 ∈ range (k + 1), DW k i_2 * (gf (dG i i_1) x * gf (dG k i_2) x)
      rw [sum_mul]; simp only [mul_sum]; /-> ⊢ ∑ x_1 ∈ range (i + 1), ∑ i_1 ∈ range (k + 1), DW i x_1 * gf (dG i x_1) x * (DW k i_1 * gf (dG k i_1) x) = ∑ x_1 ∈ range (i + 1), ∑ i_1 ∈ range (k + 1), DW i x_1 * (DW k i_1 * (gf (dG i x_1) x * gf (dG k i_1) x)) -/ exact sum_congr rfl fun _ _=>sum_congr rfl fun _ _=>by ring
  have b := HI.tri e_m a
  --> b : HI (fun x => triS e_m fun i j => (∑ j ∈ range (i + 1), DW i j * gf (dG i j) x) * ∑ j_1 ∈ range (j + 1), DW j j_1 * gf (dG j j_1) x) (triS e_m DR)
  rw [show triS e_m DR=triS e_m DRt from sum_congr rfl fun i _=>congrArg₂ (·+2*·) (if_pos le_rfl).symm (sum_congr rfl fun j h=>(if_pos (mem_range.1 h).le).symm)] at b
  --> b : HI … (triS e_m DRt)
  exact ((b.sub ((hrho rtn fun i j l=>hgg (dG i j) (tG l)).mul 2)).add (HI.ss (range rtn) (range rtn) fun i j=>hgg (tG i) (tG j))).cg fun x=>by
    --> x : Space
    --> ⊢ (rho x - gs rtn tG x) ^ 2 = (triS e_m fun i j => (∑ j ∈ range (i + 1), DW i j * gf (dG i j) x) * ∑ j_1 ∈ range (j + 1), DW j j_1 * gf (dG j j_1) x) - 2 * (rho x * ∑ l ∈ range rtn, gf (tG l) x) + (∑ i ∈ range rtn, gf (tG i) x) * ∑ j ∈ range rtn, gf (tG j) x
    rw [triS_eq fun _ _=>mul_comm ..,← sum_mul_sum,rho,gs]; /-> ⊢ (∑ i ∈ range e_m, ∑ j ∈ range (i + 1), DW i j * gf (dG i j) x - ∑ i ∈ range rtn, gf (tG i) x) ^ 2 = (∑ i ∈ range e_m, ∑ j ∈ range (i + 1), DW i j * gf (dG i j) x) * ∑ j ∈ range e_m, … - 2 * ((∑ i ∈ range e_m, ∑ j ∈ range (i + 1), DW i j * gf (dG i j) x) * ∑ l ∈ range rtn, gf (tG l) x) + … -/ ring
lemma homog {E ι:Type} [NormedAddCommGroup E] [NormedSpace ℝ E] [MeasureSpace E] [BorelSpace E] [FiniteDimensional ℝ E] [(volume:Measure E).IsAddHaarMeasure]
    (s:Finset ι) (v:ι→E) (V:E→ℝ) {u:E→ℝ} (hu:Test u)
    (h:∀ c:ℝ,∫ x,(c*u x)^2=1→0≤ ∫ x,((∑ i∈s,pd (v i) (fun x=>c*u x) x^2)/2+V x*(c*u x)^2)) : 0≤ ∫ x,((∑ i∈s,pd (v i) u x^2)/2+V x*u x^2) := by
  rcases (integral_nonneg fun x=>sq_nonneg (u x) : 0≤ ∫ x,u x^2).eq_or_lt with z|p
  --> z : 0 = ∫ (x : E), u x ^ 2
  · refine integral_nonneg_of_ae (((integral_eq_zero_iff_of_nonneg (fun x=>sq_nonneg (u x)) (by fun_prop)).1 z.symm).mono fun x e=>?_)
    --> x : E;  e : (fun x => u x ^ 2) x = 0 x
    --> ⊢ 0 x ≤ (fun x => (∑ i ∈ s, pd (v i) u x ^ 2) / 2 + V x * u x ^ 2) x
    simp only [Pi.zero_apply] at e ⊢; rw [e,mul_zero]; /-> e : u x ^ 2 = 0  ⊢ 0 ≤ (∑ i ∈ s, pd (v i) u x ^ 2) / 2 + 0 -/ positivity
  --> p : 0 < ∫ (x : E), u x ^ 2
  have := h (√(∫ x,u x^2))⁻¹ (by simp only [mul_pow,integral_const_mul,inv_pow,sq_sqrt p.le,inv_mul_cancel₀ p.ne'])
  --> this : 0 ≤ ∫ (x : E), (∑ i ∈ s, pd (v i) (fun x => (√(∫ (x : E), u x ^ 2))⁻¹ * u x) x ^ 2) / 2 + V x * ((√(∫ (x : E), u x ^ 2))⁻¹ * u x) ^ 2
  simp only [pd_const_mul,mul_pow,← mul_sum,mul_div_assoc,mul_left_comm (V _),← mul_add,integral_const_mul] at this
  --> this : 0 ≤ (√(∫ (x : E), u x ^ 2))⁻¹ ^ 2 * ∫ (a : E), (∑ i ∈ s, pd (v i) u a ^ 2) / 2 + V a * u a ^ 2
  exact nonneg_of_mul_nonneg_right this (by positivity)
lemma hpos (a b:ℝ) (h:a≤ b) (u:ℝ) : a*u^2≤ b*u^2 := by gcongr
def UP (x:Config 14) (y:Space) := cpos+(∑ i,∑ j∈Iio i,Kf (x i-x j))-(∑ i,Ve (x i))+vn y-(∑ i,Sf (x i-y))-Wf y
lemma sum_pairs {n} (F:Fin n→Fin n→ℝ) (h:∀ i j,F i j=F j i) : ∑ i,∑ j,F i j=∑ i,F i i+2*∑ i,∑ j∈Iio i,F i j := …  -- left out, as it's proved elsewhere
def sG (b j:ℕ) : Ga := ⟨sgc b j,sga b j,sx (sgs j),sy (sgs j),sz (sgs j),exp_pos _⟩
lemma pos1 (E:Engp.Facts) (H:Rad.Facts) (L:Low.Facts) (x) {u} (hu:Test u) (n:ip u u=1) : 0≤ ∫ y,(gradSq u y/2+UP x y*u y^2) := by
  have ru := hu.rapid; have l0 := H.1.2.2.1
  --> ru : Rapid u;  l0 : 0 < lam
  let σ (b) := ∑ i∈range sgn,∑ j∈range sgn,(sG b i).ap ovl (sG b j)
  have A (b) := Pk.mk' (A:=fun z=>(∑ i,rf (rE b) (z-x i))-∑ j∈range sgn,rf (rS b j) (z-sP (sgs j))) (γ:=rf (rP b)) (P:=rf ((rP b).cv (rP b)))
    ((((HI.ss univ univ fun i j=>hcv (rE b) (rE b) (x i) (x j)).sub ((HI.ss (range sgn) univ fun j i=>hcv (rS b j) (rE b) (sP (sgs j)) (x i)).mul 2)).add
      (show HI _ (σ b) from HI.ss (range sgn) (range sgn) (f:=fun j z=>rf (rS b j) (z-sP (sgs j))) (g:=fun j z=>rf (rS b j) (z-sP (sgs j))) fun i j=>hgg (sG b i) (sG b j))).cg fun z=>by ring)
    (fun y=>((HI.sum univ fun i _=>hcv (rE b) (rP b) (x i) y).sub (HI.sum (range sgn) fun j _=>hcv (rS b j) (rP b) (sP (sgs j)) y)).cg fun z=>by simp only [sub_mul,sum_mul]) (hcv _ _)
  --> A : ∀ (b : ℕ), Pk (∑ i, ∑ j, rf ((rE b).cv (rE b)) (x j - x i) - 2 * ∑ i ∈ range sgn, ∑ j, rf ((rS b i).cv (rE b)) (x j - sP (sgs i)) + σ b) (fun y => ∑ i, rf ((rE b).cv (rP b)) (y - x i) - ∑ i ∈ range sgn, rf ((rS b i).cv (rP b)) (y - sP (sgs i))) (rf ((rP b).cv (rP b)))
  have t (y) : HI (fun z=>gs rtn tG z*Gf (z-y)) (Wt y) := HI.ss _ _ fun j l=>hcv (rT j) (rG l) (sP (rts j)) y
  have B := Pk.mk' (A:=fun z=>(rho z-gs rtn tG z)/lam) (γ:=fun z=>lam*Gf z) (P:=fun z=>lam^2*∑ j∈range ggn,∑ l∈range ggn,rf ((rG j).cv (rG l)) z)
    ((hdn.mul (1/lam^2)).cg fun z=>by ring) (fun y=>((hW y).sub (t y)).cg fun z=>by field_simp)
    (fun y w=>((HI.ss (range ggn) (range ggn) fun j l=>hcv (rG j) (rG l) y w).mul (lam^2)).cg fun z=>by unfold Gf; /-> y w z : Space  ⊢ (lam * ∑ j ∈ range ggn, rf (rG j) (z - y)) * (lam * ∑ j ∈ range ggn, rf (rG j) (z - w)) = lam ^ 2 * ((∑ i ∈ range ggn, rf (rG i) (z - y)) * ∑ j ∈ range ggn, rf (rG j) (z - w)) -/ ring)
  --> B : Pk (1 / lam ^ 2 * dnorm) (fun y => Wf y - Wt y) fun z => lam ^ 2 * ∑ j ∈ range ggn, ∑ l ∈ range ggn, rf ((rG j).cv (rG l)) z
  obtain ⟨a,ha⟩ : ∃ a,a=(∑ i,∑ j,Kf (x j-x i))-2*(∑ i,Ve (x i))+(∑ b∈range NB,σ b)+dnorm/lam^2 := ⟨_,rfl⟩
  have C : Pk a (fun y=>(∑ i,Sf (y-x i))-Vp y+(Wf y-Wt y)) Pf := by
    have cm (n) (f:ℕ→Fin 14→ℝ) : ∑ a∈range n,∑ i,f a i=∑ i,∑ a∈range n,f a i := sum_comm
    unfold Pk at *
    --> A : ∀ (b : ℕ), PosKernel fun y z => … + σ b - … y - (fun y => ∑ i, rf ((rE b).cv (rP b)) (y - x i) - ∑ i ∈ range sgn, rf ((rS b i).cv (rP b)) (y - sP (sgs i))) z + rf ((rP b).cv (rP b)) (z - y)
    --> B : PosKernel fun y z => 1 / lam ^ 2 * dnorm - (fun y => Wf y - Wt y) y - (fun y => Wf y - Wt y) z + (fun z => …) (z - y)
    --> ⊢ PosKernel fun y z => a - … y - (fun y => ∑ i, Sf (y - x i) - Vp y + (Wf y - Wt y)) z + Pf (z - y)
    refine cast (congrArg PosKernel (funext₂ fun y z=>?_)) ((PosKernel.sum (s:=range NB) fun b _=>A b).add B)
    --> y z : Space  ⊢ (long)
    simp only [ha,Kf,Ve,Sf,Vp,Pf,sum_add_distrib,sum_sub_distrib,← mul_sum,cm]; ring
  clear A B
  have rf' : Rapid fun y=>(∑ i,Sf (y-x i))-Vp y+(Wf y-Wt y) := by fun_prop
  have D := C.le rf' Pf_r ru n (B:=2*(th*Tm u u+pk)) fun y=>by have := bar2 H y hu.trial; rw [n] at this; /-> y : Space;  this : 1 / 2 * pv (fun x => Pf (x - y)) u ≤ th * Tm u u + pk * 1  ⊢ pv (fun x => Pf (x - y)) u ≤ 2 * (th * Tm u u + pk) -/ linarith
  --> D : 2 * pv (fun y => ∑ i, Sf (y - x i) - Vp y + (Wf y - Wt y)) u ≤ a + 2 * (th * Tm u u + pk)
  have k0 : Kf 0=∑ b∈range NB,cvc (al b) (Ea b) (al b) (Ea b) := by simp [Kf,rf,Rd.cv,rE]
  have kc (x y) : Kf (x-y)=Kf (y-x) := by simp only [Kf,rf_c _ x y]
  have sc (y i) : Sf (y-x i)=Sf (x i-y) := by simp only [Sf,rf_c _ y]
  rw [sum_comm,sum_pairs _ fun _ _=>kc _ _] at ha
  --> ha : a = ∑ i, Kf (x i - x i) + 2 * ∑ i, ∑ j < i, Kf (x i - x j) - 2 * ∑ i, Ve (x i) + ∑ b ∈ range NB, σ b + dnorm / lam ^ 2
  simp only [sub_self,sum_const,card_univ,Fintype.card_fin,nsmul_eq_mul,Nat.cast_ofNat] at ha
  --> ha : a = 14 * Kf 0 + 2 * ∑ i, ∑ j < i, Kf (x i - x j) - 2 * ∑ i, Ve (x i) + ∑ b ∈ range NB, σ b + dnorm / lam ^ 2
  have cp' : cpos=p_e0+p_eps+pk+(∑ c∈range (NS+3),cp c)+dnorm/lam^2/2+(14*Kf 0+∑ b∈range NB,σ b)/2 := by rw [k0,mul_sum,← sum_add_distrib]; /-> ⊢ cpos = … + (∑ x ∈ range NB, (14 * cvc (al x) (Ea x) (al x) (Ea x) + σ x)) / 2 -/ rfl
  have N := hip ru ru; rw [n] at N
  --> N : HI (fun x => u x * u x) 1
  have F := (((((hT hu.trial).mul (1/2)).add (hpv (gs_slow p_vn p_VG).weight ru)).sub (hpv rf'.weight ru)).add (N.mul (a/2+p_e0+p_eps+pk))).le
    (.of (f:=fun y=>gradSq u y/2+UP x y*u y^2) (by unfold UP; fun_prop)) ((site_p H).mono fun y h=>by
      --> y : Space;  h : -∑ c ∈ range (NS + 3), cp c ≤ vn y + -Vp y + -Wt y + -gs p_vn p_VG y
      --> ⊢ 1 / 2 * gradSq u y + gs p_vn p_VG y * u y ^ 2 - (∑ i, Sf (y - x i) - Vp y + (Wf y - Wt y)) * u y ^ 2 + (a / 2 + p_e0 + p_eps + pk) * (u y * u y) ≤ gradSq u y / 2 + UP x y * u y ^ 2
      simp only [UP,sc]; rw [cp',ha]; linarith [hpos _ _ h (u y)])
  --> F : 1 / 2 * (2 * Tm u u) + pv (gs p_vn p_VG) u - pv (fun y => ∑ i, Sf (y - x i) - Vp y + (Wf y - Wt y)) u + (a / 2 + p_e0 + p_eps + pk) * 1 ≤ ∫ (x_1 : Space), gradSq u x_1 / 2 + UP x x_1 * u x_1 ^ 2
  have M := p_main E hu.trial
  --> M : (Hq p_t p_eta (fun x => 0) fun x => u x - lc p_r (fun a => ip (p_FF a) u) p_PP x) ≤ Hq (p_tau + p_t) (p_e0 + p_eta + p_eps) (gs p_vn p_VG) u + quad p_r p_Q fun a => ip (p_FF a) u
  obtain ⟨-,-,q,⟨-,t0,e0,s⟩,-⟩ := L
  --> q : psd p_r fun i j => -p_Q i j;  t0 : p_t = 0;  e0 : p_eta = 0;  s : p_tau + th ≤ 1
  have Q := quad_nonneg q fun a=>ip (p_FF a) u
  --> Q : 0 ≤ quad p_r (fun i j => -p_Q i j) fun a => ip (p_FF a) u
  have z (u) : pv (fun _=>0) u=0 := by simp [pv]
  --> z : ∀ (u : Space → ℝ), pv (fun x => 0) u = 0
  rw [quad_neg] at Q; rw [Hq,Hq,t0,e0,n,z] at M
  --> M : ((0 * Tm (fun x => …) fun x => u x - lc p_r (fun a => ip (p_FF a) u) p_PP x) + 0 * ip (fun x => u x - lc p_r (fun a => ip (p_FF a) u) p_PP x) fun x => u x - lc p_r (fun a => ip (p_FF a) u) p_PP x) + 0 ≤ (p_tau + 0) * Tm u u + (p_e0 + 0 + p_eps) * 1 + pv (gs p_vn p_VG) u + quad p_r p_Q fun a => ip (p_FF a) u
  --> Q : 0 ≤ -quad p_r p_Q fun a => ip (p_FF a) u
  linarith [mul_le_mul_of_nonneg_right s (Tm_pos hu.trial)]
def vy (y x:Space) := cone-vn x+Ve x-1/‖x-y‖+Sf (x-y)
def pK := mix e_m e_P (bf e_BB)
@[fun_prop] lemma pK_r (k) : Rapid (pK k) := (mix_trial ..).rapid
def Gy (y:Space) (k l:ℕ) := ∫ x,Gf (x-y)*(pK k x*pK l x)
lemma hGy (y k l) : HI (fun x=>Gf (x-y)*(pK k x*pK l x)) (Gy y k l) := .of (by fun_prop)
def My (y) (k l:ℕ) := MM k l+(1+1/dl)*Gy y k l
lemma Gf0 (H:Rad.Facts) (x) : 0≤ Gf x := sum_nonneg fun j h=>mul_nonneg (H.1.2.2.2.2.2.2.1 j (mem_range.1 h)) (exp_pos _).le
lemma vy_w (y) : Weight (vy y) := by unfold vy; /-> ⊢ Weight fun x => cone - vn x + Ve x - 1 / ‖x - y‖ + Sf (x - y) -/ fun_prop
lemma one1 (E:Enge.Facts) (P:Pair.Facts) (H:Rad.Facts) (L:Low.Facts) (y) {u} (hu:Test u) :
    ∑ c∈range 3,quad (no c) (XX c) (fun p=>ip (orb c p) u) ≤  Tm u u+pv (vy y) u+quad e_q (My y) fun k=>ip (e_FF (e_nf+k)) u := by
  have ru := hu.rapid; have d0 := H.1.2.1; have hq := E.2.2.2.2.2.1
  --> ru : Rapid u;  d0 : 0 < dl;  hq : e_nf + e_q ≤ e_r
  have M := e_main E hu.trial
  --> M : (Hq e_t e_eta (fun x => 0) fun x => u x - lc e_r (fun a => ip (e_FF a) u) e_PP x) ≤ Hq (e_tau + e_t) (e_e0 + e_eta + e_eps) (gs e_vn e_VG) u + quad e_r e_Q fun a => ip (e_FF a) u
  have Q := quad_le L.1 fun a=>ip (e_FF a) u
  --> Q : (quad e_r e_Q fun a => ip (e_FF a) u) ≤ quad e_r (fun i j => (if e_nf ≤ i ∧ i < e_nf + e_q then if e_nf ≤ j ∧ j < e_nf + e_q then MM (i - e_nf) (j - e_nf) else 0 else 0) - ∑ c ∈ range 3, if ao c ≤ i ∧ i < ao c + no c then if ao c ≤ j ∧ j < ao c + no c then XX c (i - ao c) (j - ao c) else 0 else 0) fun a => ip (e_FF a) u
  rw [quad_sub,quad_sum,quad_win hq,sum_congr rfl fun c h=>quad_win (P.2.1 c (mem_range.1 h)).2.1 (XX c) _] at Q
  --> Q : … ≤ (quad e_q MM fun i => ip (e_FF (e_nf + i)) u) - ∑ c ∈ range 3, quad (no c) (XX c) fun i => ip (e_FF (ao c + i)) u
  have e (z:ℕ→ℝ) : lc e_r z e_PP=lc e_q (fun k=>z (e_nf+k)) pK := by
    ext x; have := sum_win hq fun a=>z a*pK (a-e_nf) x
    --> x : Space
    --> this : (∑ i ∈ range e_r, if e_nf ≤ i ∧ i < e_nf + e_q then z i * pK (i - e_nf) x else 0) = ∑ i ∈ range e_q, z (e_nf + i) * pK (e_nf + i - e_nf) x
    --> ⊢ lc e_r z e_PP x = lc e_q (fun k => z (e_nf + k)) pK x
    simp only [Nat.add_sub_cancel_left] at this
    --> this : … = ∑ x_1 ∈ range e_q, z (e_nf + x_1) * pK x_1 x
    refine (sum_congr rfl fun a _=>?_).trans this
    --> a : ℕ;  x✝ : a ∈ range e_r
    --> ⊢ z a * e_PP a x = if e_nf ≤ a ∧ a < e_nf + e_q then z a * pK (a - e_nf) x else 0
    simp only [e_PP,pK,mix,lc,e_Pz]; /-> ⊢ z a * ∑ i ∈ range e_m, (if e_nf ≤ a ∧ a < e_nf + e_q then e_P (a - e_nf) i else 0) * bf e_BB i x = if e_nf ≤ a ∧ a < e_nf + e_q then z a * ∑ i ∈ range e_m, e_P (a - e_nf) i * bf e_BB i x else 0 -/ split_ifs <;> simp
  rw [e] at M; unfold My orb; rw [quad_add,quad_mul]
  --> M : (Hq e_t e_eta (fun x => 0) fun x => u x - lc e_q (fun k => ip (e_FF (e_nf + k)) u) pK x) ≤ …
  --> ⊢ (∑ c ∈ range 3, quad (no c) (XX c) fun p => ip (e_FF (ao c + p)) u) ≤ Tm u u + pv (vy y) u + ((quad e_q MM fun k => ip (e_FF (e_nf + k)) u) + (1 + 1 / dl) * quad e_q (Gy y) fun k => ip (e_FF (e_nf + k)) u)
  generalize (fun k=>ip (e_FF (e_nf+k)) u)=z at *
  --> z : ℕ → ℝ;  M : (Hq e_t e_eta (fun x => 0) fun x => u x - lc e_q z pK x) ≤ …
  --> Q : … ≤ quad e_q MM z - …
  --> ⊢ … ≤ Tm u u + pv (vy y) u + (quad e_q MM z + (1 + 1 / dl) * quad e_q (Gy y) z)
  have tp : Trial (lc e_q z pK) := lc_trial fun _=>mix_trial ..
  have G : HI (fun x=>Gf (x-y)*lc e_q z pK x^2) (quad e_q (Gy y) z) := by
    simp only [quad,mul_right_comm _ (Gy _ _ _)]
    --> ⊢ HI (fun x => Gf (x - y) * lc e_q z pK x ^ 2) (∑ x ∈ range e_q, ∑ x_1 ∈ range e_q, z x * z x_1 * Gy y x x_1)
    exact (HI.sum _ fun i _=>HI.sum _ fun j _=>(hGy y i j).mul _).cg fun x=>by
      --> x : Space
      --> ⊢ Gf (x - y) * lc e_q z pK x ^ 2 = ∑ i ∈ range e_q, ∑ i_1 ∈ range e_q, z i * z i_1 * (Gf (x - y) * (pK i x * pK i_1 x))
      rw [sq,lc,sum_mul_sum]; simp only [mul_sum]; /-> ⊢ ∑ x_1 ∈ range e_q, ∑ i ∈ range e_q, Gf (x - y) * (z x_1 * pK x_1 x * (z i * pK i x)) = … -/ exact sum_congr rfl fun _ _=>sum_congr rfl fun _ _=>by ring
  generalize lc e_q z pK=p at *
  --> p : Space → ℝ;  M : (Hq e_t e_eta (fun x => 0) fun x => u x - p x) ≤ …;  tp : Trial p
  --> G : HI (fun x => Gf (x - y) * p x ^ 2) (quad e_q (Gy y) z)
  have tv : Trial fun x=>u x-p x := by fun_prop
  have B := bar1 H y tv
  --> B : ((1 + dl) * pv (fun x => Gf (x - y)) fun x => u x - p x) ≤ (e_t * Tm (fun x => u x - p x) fun x => u x - p x) + e_eta * ip (fun x => u x - p x) fun x => u x - p x
  have hh (R:Space) := HI.of (f:=fun x=>1/‖x-R‖^2*u x^2) (by fun_prop)
  --> hh : ∀ (R : Space), HI (fun x => 1 / ‖x - R‖ ^ 2 * u x ^ 2) (∫ (x : Space), 1 / ‖x - R‖ ^ 2 * u x ^ 2)
  have ha (R) := hardy hu R; rw [Tm_self hu.trial] at ha
  --> ha : ∀ (R : Space), ∫ (x : Space), 1 / ‖x - R‖ ^ 2 * u x ^ 2 ≤ 4 * (2 * Tm u u)
  have C := (((hip ru ru).mul (e_e0+e_eta+e_eps)).add (hpv (gs_slow e_vn e_VG).weight ru)).le
    (((((hpv (vy_w y) ru).add ((hh y).mul hgg_)).add (HI.sum (range 3) fun c _=>(hh (sP c)).mul (hz c))).add (G.mul (1+1/dl))).add ((hpv (V:=fun x=>Gf (x-y)) (by fun_prop) tv.rapid).mul (1+dl))) (by
      --> ⊢ ∀ᵐ (x : Space), (e_e0 + e_eta + e_eps) * (u x * u x) + gs e_vn e_VG x * u x ^ 2 ≤ vy y x * u x ^ 2 + hgg_ * (1 / ‖x - y‖ ^ 2 * u x ^ 2) + ∑ i ∈ range 3, hz i * (1 / ‖x - sP i‖ ^ 2 * u x ^ 2) + (1 + 1 / dl) * (Gf (x - y) * p x ^ 2) + (1 + dl) * (Gf (x - y) * (u x - p x) ^ 2)
      filter_upwards [site_e H,volume.ae_ne y] with x a b
      --> x : Space
      --> a : -∑ c ∈ range (NS + 3), ce c ≤ ∑ c ∈ range 3, hz c / ‖x - sP c‖ ^ 2 + -vn x + Ve x + -gs e_vn e_VG x
      --> b : x ≠ y
      have c : u x^2≤ (1+1/dl)*p x^2+(1+dl)*(u x-p x)^2 := sub_nonneg.1 ((show 0≤ (p x-dl*(u x-p x))^2/dl by positivity).trans_eq (by field_simp; /-> ⊢ (p x - dl * (u x - p x)) ^ 2 = p x ^ 2 * (dl + 1) + dl * (u x - p x) ^ 2 * (1 + dl) - dl * u x ^ 2 -/ ring))
      have b := hpos _ _ (add_le_add a (g_ok H (sub_ne_zero.2 b))) (u x)
      --> b : (-∑ c ∈ range (NS + 3), ce c + -c0) * u x ^ 2 ≤ (∑ c ∈ range 3, hz c / ‖x - sP c‖ ^ 2 + -vn x + Ve x + -gs e_vn e_VG x + (hgg_ / ‖x - y‖ ^ 2 + -1 / ‖x - y‖ + Sf (x - y) + Gf (x - y))) * u x ^ 2
      simp only [← mul_assoc,mul_one_div,← sum_mul,vy,cone]; rw [neg_div] at b
      --> b : … ≤ (… + (hgg_ / ‖x - y‖ ^ 2 + -(1 / ‖x - y‖) + Sf (x - y) + Gf (x - y))) * u x ^ 2
      --> ⊢ (e_e0 + e_eta + e_eps) * u x * u x + gs e_vn e_VG x * u x ^ 2 ≤ (e_e0 + e_eta + e_eps + c0 + ∑ c ∈ range (NS + 3), ce c - vn x + Ve x - 1 / ‖x - y‖ + Sf (x - y)) * u x ^ 2 + hgg_ / ‖x - y‖ ^ 2 * u x ^ 2 + (∑ i ∈ range 3, hz i / ‖x - sP i‖ ^ 2) * u x ^ 2 + (1 + 1 / dl) * Gf (x - y) * p x ^ 2 + (1 + dl) * Gf (x - y) * (u x - p x) ^ 2
      linarith [mul_le_mul_of_nonneg_left c (Gf0 H (x-y))])
  --> C : (e_e0 + e_eta + e_eps) * ip u u + pv (gs e_vn e_VG) u ≤ ((pv (vy y) u + hgg_ * ∫ (x : Space), 1 / ‖x - y‖ ^ 2 * u x ^ 2) + ∑ i ∈ range 3, hz i * ∫ (x : Space), 1 / ‖x - sP i‖ ^ 2 * u x ^ 2) + (1 + 1 / dl) * quad e_q (Gy y) z + (1 + dl) * pv (fun x => Gf (x - y)) fun x => u x - p x
  have D := sum_le_sum (s:=range 3) fun c h=>mul_le_mul_of_nonneg_left (ha (sP c)) (H.1.2.2.2.2.2.2.2 c (mem_range.1 h)).le
  --> D : ∑ i ∈ range 3, hz i * ∫ (x : Space), 1 / ‖x - sP i‖ ^ 2 * u x ^ 2 ≤ ∑ i ∈ range 3, hz i * (4 * (2 * Tm u u))
  have z (u) : pv (fun _=>0) u=0 := by simp [pv]
  --> Q : … ≤ quad e_q MM z✝ - …;  G : HI (fun x => Gf (x - y) * p x ^ 2) (quad e_q (Gy y) z✝)
  --> C : … ≤ … + (1 + 1 / dl) * quad e_q (Gy y) z✝ + …;  z : ∀ (u : Space → ℝ), pv (fun x => 0) u = 0
  --> ⊢ … ≤ Tm u u + pv (vy y) u + (quad e_q MM z✝ + (1 + 1 / dl) * quad e_q (Gy y) z✝)
  rw [← sum_mul] at D; rw [Hq,Hq,z] at M
  --> M : ((e_t * Tm (fun x => u x - p x) fun x => u x - p x) + e_eta * ip (fun x => u x - p x) fun x => u x - p x) + 0 ≤ (e_tau + e_t) * Tm u u + (e_e0 + e_eta + e_eps) * ip u u + pv (gs e_vn e_VG) u + quad e_r e_Q fun a => ip (e_FF a) u
  --> D : ∑ i ∈ range 3, hz i * ∫ (x : Space), 1 / ‖x - sP i‖ ^ 2 * u x ^ 2 ≤ (∑ i ∈ range 3, hz i) * (4 * (2 * Tm u u))
  linarith [mul_le_mul_of_nonneg_right L.2.2.2.1.1 (Tm_pos hu.trial),mul_le_mul_of_nonneg_left (ha y) H.1.1.le]
lemma rho_eq (x) : rho x=∑ k∈range e_q,∑ l∈range e_q,2*(1+1/dl)*e_ff (e_nf+k) (e_nf+l)*(pK k x*pK l x) := by
  have this (n:ℕ) : ∑ i∈range n,∑ j∈range (i+1),DW i j*gf (dG i j) x=∑ i∈range n,∑ j∈range n,DD i j*(bf e_BB i x*bf e_BB j x) := by
    induction n with
    --> ⊢ ∑ i ∈ range 0, … = ∑ i ∈ range 0, ∑ j ∈ range 0, …
    | zero => rfl
    | succ n ih =>
      --> ih : ∑ i ∈ range n, ∑ j ∈ range (i + 1), DW i j * gf (dG i j) x = ∑ i ∈ range n, ∑ j ∈ range n, DD i j * (bf e_BB i x * bf e_BB j x)
      --> ⊢ ∑ i ∈ range (n + 1), … = ∑ i ∈ range (n + 1), ∑ j ∈ range (n + 1), …
      rw [sum_range_succ,ih]; simp only [sum_range_succ,sum_add_distrib]
      --> ⊢ ∑ i ∈ range n, ∑ j ∈ range n, … + (∑ j ∈ range n, DW n j * gf (dG n j) x + DW n n * gf (dG n n) x) = ∑ i ∈ range n, ∑ j ∈ range n, DD i j * (bf e_BB i x * bf e_BB j x) + ∑ j ∈ range n, DD n j * (bf e_BB n x * bf e_BB j x) + (∑ x_1 ∈ range n, DD x_1 n * (bf e_BB x_1 x * bf e_BB n x) + DD n n * (bf e_BB n x * bf e_BB n x))
      rw [add_assoc,← add_assoc _ _ (DD n n*_),← sum_add_distrib]
      --> ⊢ … = … + (∑ x_1 ∈ range n, (DD n x_1 * (bf e_BB n x * bf e_BB x_1 x) + …) + …)
      congr 2
      --> ⊢ ∑ j ∈ range n, DW n j * gf (dG n j) x = ∑ x_1 ∈ range n, (DD n x_1 * (bf e_BB n x * bf e_BB x_1 x) + DD x_1 n * (bf e_BB x_1 x * bf e_BB n x))
      · exact sum_congr rfl fun j h=>by simp only [DW,if_pos (mem_range.1 h),dG,gf_mul,bf]; /-> j : ℕ;  h : j ∈ range n  ⊢ (DD n j + DD j n) * (gf (e_BB n) x * gf (e_BB j) x) = DD n j * (gf (e_BB n) x * gf (e_BB j) x) + DD j n * (gf (e_BB j) x * gf (e_BB n) x) -/ ring
      --> ⊢ DW n n * gf (dG n n) x = DD n n * (bf e_BB n x * bf e_BB n x)
      · simp [DW,dG,gf_mul,bf]
  rw [rho,this]; simp only [pK,mix,lc,sum_mul_sum]; simp only [DD,DD0,mul_sum,sum_mul,sum_comm (s:=range e_m) (t:=range e_q)]
  --> ⊢ ∑ x_1 ∈ range e_q, ∑ y ∈ range e_q, ∑ x_2 ∈ range e_m, ∑ x_3 ∈ range e_m, 2 * (1 + 1 / dl) * (e_P x_1 x_2 * (e_ff (e_nf + x_1) (e_nf + y) * e_P y x_3)) * (bf e_BB x_2 x * bf e_BB x_3 x) = ∑ x_1 ∈ range e_q, ∑ x_2 ∈ range e_q, ∑ x_3 ∈ range e_m, ∑ i ∈ range e_m, 2 * (1 + 1 / dl) * e_ff (e_nf + x_1) (e_nf + x_2) * (e_P x_1 x_3 * bf e_BB x_3 x * (e_P x_2 i * bf e_BB i x))
  iterate 4 refine sum_congr rfl fun _ _=>?_
  --> x✝⁷ : ℕ;  x✝⁶ : x✝⁷ ∈ range e_q;  x✝⁵ : ℕ;  x✝⁴ : x✝⁵ ∈ range e_q;  x✝³ : ℕ;  x✝² : x✝³ ∈ range e_m
  --> x✝¹ : ℕ;  x✝ : x✝¹ ∈ range e_m
  --> ⊢ 2 * (1 + 1 / dl) * (e_P x✝⁷ x✝³ * (e_ff (e_nf + x✝⁷) (e_nf + x✝⁵) * e_P x✝⁵ x✝¹)) * (bf e_BB x✝³ x * bf e_BB x✝¹ x) = 2 * (1 + 1 / dl) * e_ff (e_nf + x✝⁷) (e_nf + x✝⁵) * (e_P x✝⁷ x✝³ * bf e_BB x✝³ x * (e_P x✝⁵ x✝¹ * bf e_BB x✝¹ x))
  ring
def UE (y:Space) (x:Config 14) := cel-14*cone-182*ep0+Wf y+(∑ i,vy y (x i))+∑ i,∑ j∈Iio i,wf (x i-x j)
lemma el1 (E:Enge.Facts) (P:Pair.Facts) (H:Rad.Facts) (L:Low.Facts) (y) {ψ:Config 14→ℝ} (hψ:Test ψ) (hP:Pauli 7 ψ) (n:∫ x,ψ x^2=1) :
    0≤ ∫ x,((∑ i,gradSqOf i ψ x)/2+UE y x*ψ x^2) := by
  have r := hψ.rapid; have d0 := H.1.2.1; have vw := vy_w y
  --> r : Rapid ψ;  d0 : 0 < dl;  vw : Weight (vy y)
  have A := pair_main E P (w:=wf) (by unfold wf; fun_prop) (wf_ok P H) (fun x y=>by simp only [wf,Kf,rf_c _ x y,norm_sub_rev x y]) hP hψ n
  --> A : 0 ≤ (∑ i, ∑ j < i, ∫ (x : Config 14), wf (x i - x j) * ψ x ^ 2) + ∑ c ∈ range 3, ∑ p ∈ range (no c), ∑ q ∈ range (no c), XX c p q * rd1 ψ (orb c p) (orb c q) + ∑ c ∈ range 3, sdpc c
  have B (i:Fin 14) := by
    have q (n) (M:ℕ→ℕ→ℝ) (o:ℕ) := Slice.Lifts.sum (range n) fun p _=>Slice.Lifts.sum (range n) fun q _=>((Slice.one i).lifts_overlaps r (eFF_r (o+p)).weight (eFF_r (o+q)).weight).const_mul (M p q)
    --> q : ∀ (n : ℕ) (M : ℕ → ℕ → ℝ) (o : ℕ), (Slice.one i).Lifts ψ (fun u => ∑ a ∈ range n, ∑ a_1 ∈ range n, M a a_1 * ((∫ (y : Space), e_FF (o + a) y * u y) * ∫ (y : Space), e_FF (o + a_1) y * u y)) (∑ a ∈ range n, ∑ a_1 ∈ range n, M a a_1 * (Slice.one i).rdm ψ (e_FF (o + a)) (e_FF (o + a_1)))
    exact (Slice.Lifts.sum (range 3) fun c _=>q (no c) (XX c) (ao c)).le ((((lifts_gradSq hψ i (Weight.const 1)).div_const 2).add ((Slice.one i).lifts_mean r vw)).add (q e_q (My y) e_nf)) fun x=>by
      --> x : Config 14  ⊢ (long)
      have t := (Slice.one i).test hψ x
      --> t : Test fun y => ψ ((Slice.one i).put x y)  ⊢ (long)
      have t := (Slice.one i).test hψ x
      have := one1 E P H L y t
      --> this : (∑ c ∈ range 3, quad (no c) (XX c) fun p => ip (orb c p) fun y => ψ ((Slice.one i).put x y)) ≤ ((Tm (fun y => ψ ((Slice.one i).put x y)) fun y => ψ ((Slice.one i).put x y)) + pv (vy y) fun y => ψ ((Slice.one i).put x y)) + quad e_q (My y) fun k => ip (e_FF (e_nf + k)) fun y => ψ ((Slice.one i).put x y)
      --> ⊢ (long)
      have e (n M z) : quad n M z=∑ i∈range n,∑ j∈range n,M i j*(z i*z j) := sum_congr rfl fun _ _=>sum_congr rfl fun _ _=>by ring
      simp only [one_mul]; rw [Tm_self t.trial,mul_div_cancel_left₀ _ two_ne_zero]; simp only [e] at this; /-> this : ∑ x_1 ∈ range 3, ∑ i_1 ∈ range (no x_1), ∑ j ∈ range (no x_1), XX x_1 i_1 j * ((ip (orb x_1 i_1) fun y => ψ ((Slice.one i).put x y)) * ip (orb x_1 j) fun y => ψ ((Slice.one i).put x y)) ≤ … + ∑ i_1 ∈ range e_q, ∑ j ∈ range e_q, My y i_1 j * ((ip (e_FF (e_nf + i_1)) fun y => ψ ((Slice.one i).put x y)) * ip (e_FF (e_nf + j)) fun y => ψ ((Slice.one i).put x y))  ⊢ (long) -/ exact this
  --> B : ∀ (i : Fin 14), ∑ a ∈ range 3, ∑ a_1 ∈ range (no a), ∑ a_2 ∈ range (no a), XX a a_1 a_2 * (Slice.one i).rdm ψ (e_FF (ao a + a_1)) (e_FF (ao a + a_2)) ≤ ((∫ (x : Config 14), 1 * gradSqOf i ψ x) / 2 + ∫ (x : Config 14), vy y ((Slice.one i).get x) * ψ x ^ 2) + ∑ a ∈ range e_q, ∑ a_1 ∈ range e_q, My y a a_1 * (Slice.one i).rdm ψ (e_FF (e_nf + a)) (e_FF (e_nf + a_1))
  have B := sum_le_sum (s:=univ) fun i _=>B i
  --> B : ∑ i, … ≤ ∑ i, (… + …)
  have cm (n) (f:Fin 14→ℕ→ℝ) : ∑ i,∑ a∈range n,f i a=∑ a∈range n,∑ i,f i a := sum_comm
  have e (f g) : ∑ i,(Slice.one i).rdm ψ f g=rd1 ψ f g := by simp only [Slice.rdm,Slice.one_put,Slice.one_get]; /-> ⊢ ∑ i, ∫ (x : Config 14), f (x i) * ψ x * ∫ (y : Space), g y * ψ (Function.update x i y) = rd1 ψ f g -/ exact sum_by_spin 7 _
  simp only [sum_add_distrib,cm,← mul_sum,e,one_mul,Slice.one_get,← sum_div] at B
  --> B : ∑ x ∈ range 3, ∑ x_1 ∈ range (no x), ∑ x_2 ∈ range (no x), XX x x_1 x_2 * rd1 ψ (e_FF (ao x + x_1)) (e_FF (ao x + x_2)) ≤ ((∑ i, ∫ (x : Config 14), gradSqOf i ψ x) / 2 + ∑ x, ∫ (x_1 : Config 14), vy y (x_1 x) * ψ x_1 ^ 2) + ∑ x ∈ range e_q, ∑ x_1 ∈ range e_q, My y x x_1 * rd1 ψ (e_FF (e_nf + x)) (e_FF (e_nf + x_1))
  have C (s) := (sum_spinRdm₁_mem (f:=fun k=>e_FF (e_nf+k)) (M:=My y) s hP r (fun _ _=>eFF_r _) (psd_add L.2.1 (psd_mul (t:=1+1/dl) (by positivity) (psd_moments (fun x=>Gf0 H (x-y)) fun k _ l _=>(hGy y k l).1)))).2
  --> C : ∀ (s : ℕ), ∑ a ∈ range e_q, ∑ b ∈ range e_q, My y a b * spinRdm₁ 7 ψ s (e_FF (e_nf + a)) (e_FF (e_nf + b)) ≤ (∑ a ∈ range e_q, ∑ b ∈ range e_q, My y a b * ∫ (y : Space), e_FF (e_nf + a) y * e_FF (e_nf + b) y) * ∫ (x : Config 14), ψ x ^ 2
  have W := (hW y).2.symm.trans <| (HI.sum (range e_q) fun k _=>HI.sum (range e_q) fun l _=>(hGy y k l).mul (2*(1+1/dl)*e_ff (e_nf+k) (e_nf+l))).eq fun x=>by simp only [rho_eq,sum_mul,mul_comm (Gf _),mul_assoc]
  --> W : Wf y = ∑ i ∈ range e_q, ∑ i_1 ∈ range e_q, 2 * (1 + 1 / dl) * e_ff (e_nf + i) (e_nf + i_1) * Gy y i i_1
  have T : 2*∑ k∈range e_q,∑ l∈range e_q,My y k l*e_ff (e_nf+k) (e_nf+l)=2*(∑ k∈range e_q,∑ l∈range e_q,MM k l*e_ff (e_nf+k) (e_nf+l))+Wf y := by
    simp only [W,mul_sum,← sum_add_distrib]; /-> ⊢ ∑ x ∈ range e_q, ∑ i ∈ range e_q, 2 * (My y x i * e_ff (e_nf + x) (e_nf + i)) = ∑ x ∈ range e_q, ∑ x_1 ∈ range e_q, (2 * (MM x x_1 * e_ff (e_nf + x) (e_nf + x_1)) + 2 * (1 + 1 / dl) * e_ff (e_nf + x) (e_nf + x_1) * Gy y x x_1) -/ exact sum_congr rfl fun _ _=>sum_congr rfl fun _ _=>by unfold My; /-> x✝³ : ℕ;  x✝² : x✝³ ∈ range e_q;  x✝¹ : ℕ;  x✝ : x✝¹ ∈ range e_q  ⊢ 2 * ((MM x✝³ x✝¹ + (1 + 1 / dl) * Gy y x✝³ x✝¹) * e_ff (e_nf + x✝³) (e_nf + x✝¹)) = 2 * (MM x✝³ x✝¹ * e_ff (e_nf + x✝³) (e_nf + x✝¹)) + 2 * (1 + 1 / dl) * e_ff (e_nf + x✝³) (e_nf + x✝¹) * Gy y x✝³ x✝¹ -/ ring
  simp only [n,← ip.eq_1,(e_gff E).e] at C
  --> C : ∀ (s : ℕ), … ≤ (∑ x ∈ range e_q, ∑ x_1 ∈ range e_q, My y x x_1 * e_ff (e_nf + x) (e_nf + x_1)) * 1
  have s (k l f g) : My y k l*rd1 ψ f g=My y k l*spinRdm₁ 7 ψ 0 f g+My y k l*spinRdm₁ 7 ψ 1 f g := by simp [rd1,sum_range_succ,mul_add]
  simp only [s,sum_add_distrib] at B
  --> B : … ≤ … + (∑ x ∈ range e_q, ∑ x_1 ∈ range e_q, My y x x_1 * spinRdm₁ 7 ψ 0 (e_FF (e_nf + x)) (e_FF (e_nf + x_1)) + ∑ x ∈ range e_q, ∑ x_1 ∈ range e_q, My y x x_1 * spinRdm₁ 7 ψ 1 (e_FF (e_nf + x)) (e_FF (e_nf + x_1)))
  rw [(((((HI.sum univ fun i _=>HI.of (f:=fun x=>gradSqOf i ψ x) (by fun_prop)).mul (1/2)).add (HI.mul ⟨by fun_prop,n⟩ (cel-14*cone-182*ep0+Wf y))).add
    (HI.sum univ fun i _=>HI.of (f:=fun x=>vy y (x i)*ψ x^2) (by fun_prop))).add (HI.sum univ fun i _=>HI.sum (Iio i) fun j _=>HI.of (f:=fun x=>wf (x i-x j)*ψ x^2) (by unfold wf; fun_prop))).eq fun x=>by simp only [← sum_mul,UE]; /-> x : Config 14  ⊢ (∑ i, gradSqOf i ψ x) / 2 + (cel - 14 * cone - 182 * ep0 + Wf y + ∑ i, vy y (x i) + ∑ i, ∑ j < i, wf (x i - x j)) * ψ x ^ 2 = 1 / 2 * ∑ i, gradSqOf i ψ x + (cel - 14 * cone - 182 * ep0 + Wf y) * ψ x ^ 2 + (∑ i, vy y (x i)) * ψ x ^ 2 + (∑ i, ∑ i_1 < i, wf (x i - x i_1)) * ψ x ^ 2 -/ ring]
  --> ⊢ 0 ≤ ((1 / 2 * ∑ i, ∫ (x : Config 14), gradSqOf i ψ x) + (cel - 14 * cone - 182 * ep0 + Wf y) * 1 + ∑ i, ∫ (x : Config 14), vy y (x i) * ψ x ^ 2) + ∑ i, ∑ i_1 < i, ∫ (x : Config 14), wf (x i - x i_1) * ψ x ^ 2
  unfold orb at A; unfold cel; /-> A : 0 ≤ … + ∑ c ∈ range 3, ∑ p ∈ range (no c), ∑ q ∈ range (no c), XX c p q * rd1 ψ (e_FF (ao c + p)) (e_FF (ao c + q)) + ∑ c ∈ range 3, sdpc c  ⊢ 0 ≤ (… + (14 * cone + 182 * ep0 + ∑ c ∈ range 3, sdpc c + 2 * ∑ i ∈ range e_q, ∑ j ∈ range e_q, MM i j * e_ff (e_nf + i) (e_nf + j) - 14 * cone - 182 * ep0 + Wf y) * 1 + …) + … -/ linarith [C 0,C 1]
lemma lower (E:Enge.Facts) (E':Engp.Facts) (P:Pair.Facts) (H:Rad.Facts) (L:Low.Facts) : lowest≤ quantity := by
  refine regP.le_groundEnergy_iff_states.2 fun ψ ⟨a,b,al,n⟩=>?_
  --> ψ : (Fin 15 → Space) → ℝ;  x✝ : particles.IsState ψ;  a : ContDiff ℝ (↑⊤) ψ;  b : HasCompactSupport ψ
  --> al : particles.Allowed ψ;  n : ∫ (x : Fin 15 → Space), ψ x ^ 2 = 1  ⊢ lowest ≤ particles.energy ψ
  have hψ : Test ψ := ⟨a,b⟩; clear a b
  let e (x:Config 15) := (∑ i:Fin 14,gradSqOf i.castSucc ψ x)/2+UE (x (Fin.last 14)) (fun i=>x i.castSucc)*ψ x^2
  let p (x:Config 15) := gradSqOf (Fin.last 14) ψ x/2+UP (fun i=>x i.castSucc) (x (Fin.last 14))*ψ x^2
  have ie : Integrable e := by simp only [e,UE,vy,wf]; /-> ⊢ Integrable (fun x => (∑ i, gradSqOf i.castSucc ψ x) / 2 + (cel - 14 * cone - 182 * ep0 + Wf (x (Fin.last 14)) + ∑ i, (cone - vn (x i.castSucc) + Ve (x i.castSucc) - 1 / ‖x i.castSucc - x (Fin.last 14)‖ + Sf (x i.castSucc - x (Fin.last 14))) + ∑ i, ∑ j < i, (1 / ‖x i.castSucc - x j.castSucc‖ - Kf (x i.castSucc - x j.castSucc) + 2 * ep0)) * ψ x ^ 2) volume -/ fun_prop
  have i2 : Integrable p := by simp only [p,UP]; /-> ⊢ Integrable (fun x => gradSqOf (Fin.last 14) ψ x / 2 + (cpos + ∑ x_1, ∑ x_2 < x_1, Kf (x x_1.castSucc - x x_2.castSucc) - ∑ x_1, Ve (x x_1.castSucc) + vn (x (Fin.last 14)) - ∑ x_1, Sf (x x_1.castSucc - x (Fin.last 14)) - Wf (x (Fin.last 14))) * ψ x ^ 2) volume -/ fun_prop
  have A : 0≤ ∫ x,e x := by
    let S := Slice.several _ (Fin.castSucc_injective 14)
    rw [← (S.fubini ie).2]; refine integral_nonneg fun x=>?_
    --> x : Config (14 + 1)  ⊢ 0 x ≤ ∫ (y : Config 14), e (S.put x y)
    have t := S.test hψ x
    --> t : Test fun y => ψ (S.put x y)
    have := homog (univ:Finset (Fin 14×Fin 3)) (fun i=>unitOf i.1 i.2) (UE (x (Fin.last 14))) t fun c h=>by
      --> c : ℝ;  h : ∫ (x_1 : Config 14), (c * ψ (S.put x x_1)) ^ 2 = 1
      --> ⊢ 0 ≤ ∫ (x_1 : Config 14), (∑ i, pd (unitOf i.1 i.2) (fun x_2 => c * ψ (S.put x x_2)) x_1 ^ 2) / 2 + UE (x (Fin.last 14)) x_1 * (c * ψ (S.put x x_1)) ^ 2
      simp only [Fintype.sum_prod_type]
      --> ⊢ 0 ≤ ∫ (x_1 : Config 14), (∑ x_2, ∑ x_3, pd (unitOf x_2 x_3) (fun x_4 => c * ψ (S.put x x_4)) x_1 ^ 2) / 2 + …
      refine el1 E P H L _ (by generalize hh:(fun y=>ψ (S.put x y))=u at t; simp only [congrFun hh]; fun_prop) (fun i j k s z=>?_) h
      --> i j : Fin 14;  k : i ≠ j;  s : ↑i < 7 ↔ ↑j < 7;  z : Fin 14 → Space
      --> ⊢ c * ψ (S.put x (z ∘ ⇑(Equiv.swap i j))) = -(c * ψ (S.put x z))
      have := al i.castSucc j.castSucc ((Fin.castSucc_injective 14).ne k) (by rw [lab,lab]; simp only [s]) (S.put x z)
      --> this : ψ (S.put x z ∘ ⇑(Equiv.swap i.castSucc j.castSucc)) = if ![0, 0, 0, 0, 0, 0, 0, 1, 1, 1, 1, 1, 1, 1, 2] i.castSucc ∈ [] then ψ (S.put x z) else -ψ (S.put x z)
      rw [if_neg List.not_mem_nil] at this
      --> this : ψ (S.put x z ∘ ⇑(Equiv.swap i.castSucc j.castSucc)) = -ψ (S.put x z)
      simp only [S,Slice.several_swap] at this ⊢; /-> this : ψ ((Slice.several Fin.castSucc ⋯).put x z ∘ ⇑(Equiv.swap i.castSucc j.castSucc)) = -ψ ((Slice.several Fin.castSucc ⋯).put x z)  ⊢ c * ψ ((Slice.several Fin.castSucc ⋯).put x z ∘ ⇑(Equiv.swap i.castSucc j.castSucc)) = -(c * ψ ((Slice.several Fin.castSucc ⋯).put x z)) -/ rw [this,mul_neg]
    --> this : 0 ≤ ∫ (x_1 : Config 14), (∑ i, pd (unitOf i.1 i.2) (fun y => ψ (S.put x y)) x_1 ^ 2) / 2 + UE (x (Fin.last 14)) x_1 * ψ (S.put x x_1) ^ 2
    simp only [Fintype.sum_prod_type,S.pd_put hψ.differentiable] at this
    --> this : 0 ≤ ∫ (x_1 : Config 14), (∑ x_2, ∑ x_3, pd (S.embed (unitOf x_2 x_3)) ψ (S.put x x_1) ^ 2) / 2 + …
    simpa only [e,S,gradSqOf,Slice.several_embed,Slice.several_put,Pi.zero_apply,Slice.several_put_other _ _ _ fun a=>(Fin.castSucc_lt_last a).ne'] using this
  have B : 0≤ ∫ x,p x := by
    let S := Slice.one (Fin.last 14)
    rw [← (S.fubini i2).2]; refine integral_nonneg fun x=>?_
    --> x : Config (14 + 1)  ⊢ 0 x ≤ ∫ (y : Space), p (S.put x y)
    have t := S.test hψ x
    --> t : Test fun y => ψ (S.put x y)
    have := homog univ unit (UP fun i=>x i.castSucc) t fun c h=>pos1 E' H L _ (by generalize hh:(fun y=>ψ (S.put x y))=u at t; simp only [congrFun hh]; fun_prop) ((ip_self _).trans h)
    --> this : 0 ≤ ∫ (x_1 : Space), (∑ i, pd (unit i) (fun y => ψ (S.put x y)) x_1 ^ 2) / 2 + UP (fun i => x i.castSucc) x_1 * ψ (S.put x x_1) ^ 2
    simp only [S.pd_put hψ.differentiable] at this
    --> this : 0 ≤ ∫ (x_1 : Space), (∑ x_2, pd (S.embed (unit x_2)) ψ (S.put x x_1) ^ 2) / 2 + …
    simpa only [p,S,gradSqOf,Slice.one_embed,Slice.one_put,Pi.zero_apply,Function.update_self,Function.update_of_ne (Fin.castSucc_lt_last _).ne] using this
  rw [Particles.energy,(((HI.of ie).add (.of i2)).add (HI.mul ⟨by fun_prop,n⟩ lowest)).eq fun x=>?_]
  --> ⊢ lowest ≤ ((∫ (x : Config 15), e x) + ∫ (x : Config 15), p x) + lowest * 1
  · linarith
  --> x : Config 15
  --> ⊢ kinetic particles.mass ψ x + particles.potential x * ψ x ^ 2 = e x + p x + lowest * ψ x ^ 2
  have c : ∑ i:Fin 14,∑ j∈Iio i,2*ep0=182*ep0 := by simp [Fin.sum_univ_succ]; ring
  have d : ∑ i:Fin 14,cone=14*cone := by simp
  rw [pot_eq,kinetic_eq,Fin.sum_univ_castSucc]
  --> ⊢ ∑ i, gradSqOf i.castSucc ψ x / (2 * particles.mass i.castSucc) + gradSqOf (Fin.last 14) ψ x / (2 * particles.mass (Fin.last 14)) + (nrep + vn (x (Fin.last 14)) + ∑ i, (-vn (x i.castSucc) - 1 / ‖x i.castSucc - x (Fin.last 14)‖) + ∑ i, ∑ j < i, 1 / ‖x i.castSucc - x j.castSucc‖) * ψ x ^ 2 = e x + p x + lowest * ψ x ^ 2
  simp only [e,p,UE,UP,vy,wf,lowest,mass_eq,sum_add_distrib,sum_sub_distrib,sum_neg_distrib,c,d,← sum_div]; ring
end
end

-- Module Main
def Main.Facts : Prop :=
  (((-(64.268 : ℝ)) ≤ Numerics.«lowest») ∧ (((Numerics.«uel» * Numerics.«unorm») + Numerics.«upos») < ((-(59.9268 : ℝ)) * Numerics.«unorm»))) ∧
  True
theorem Facts.Enge (h : _root_.Facts) : Enge.Facts :=
  ⟨h.1, h.2.1, h.2.2.1, h.2.2.2.1, h.2.2.2.2.1, h.2.2.2.2.2.1, trivial⟩
theorem Facts.Pair (h : _root_.Facts) : Pair.Facts := …  -- left out, as it's much like another proof
theorem Facts.Engp (h : _root_.Facts) : Engp.Facts :=
  ⟨h.2.2.2.2.2.2.2.2.2.2.2.1, h.2.2.2.2.2.2.2.2.2.2.2.2.1, h.2.2.2.2.2.2.2.2.2.2.2.2.2.1, h.2.2.2.2.2.2.2.2.2.2.2.2.2.2.1, h.2.2.2.2.2.2.2.2.2.2.2.2.2.2.2.1, h.2.2.2.2.2.2.2.2.2.2.2.2.2.2.2.2.1, trivial⟩
theorem Facts.Rad (h : _root_.Facts) : Rad.Facts := …  -- left out, as it's much like another proof
theorem Facts.Up (h : _root_.Facts) : Up.Facts := …  -- left out, as it's much like another proof
theorem Facts.Low (h : _root_.Facts) : Low.Facts :=
  ⟨h.2.2.2.2.2.2.2.2.2.2.2.2.2.2.2.2.2.2.2.2.2.2.2.2.2.2.2.2.1, h.2.2.2.2.2.2.2.2.2.2.2.2.2.2.2.2.2.2.2.2.2.2.2.2.2.2.2.2.2.1, h.2.2.2.2.2.2.2.2.2.2.2.2.2.2.2.2.2.2.2.2.2.2.2.2.2.2.2.2.2.2.1, h.2.2.2.2.2.2.2.2.2.2.2.2.2.2.2.2.2.2.2.2.2.2.2.2.2.2.2.2.2.2.2.1, trivial⟩
theorem Facts.Main (h : _root_.Facts) : Main.Facts :=
  ⟨h.2.2.2.2.2.2.2.2.2.2.2.2.2.2.2.2.2.2.2.2.2.2.2.2.2.2.2.2.2.2.2.2.1, trivial⟩
section
theorem main : Facts → Claim (-64.268) ∧ ¬Claim (-59.9268) := fun h =>
  ⟨le_trans h.Main.1.1 (lower h.Enge h.Engp h.Pair h.Rad h.Low), not_le.2 (upper h.Up h.Main.1.2)⟩
end
```
